# The jellium model of sodium: bounds proved in Lean

## Problem

I want rigorous lower and upper bounds on the ground-state energy of the jellium model of sodium metal, in hartree per electron. There is one electron for each cube of side 6.448 bohr, so the Wigner–Seitz radius is 4 bohr. The electrons are nonrelativistic, have spin 1/2 and repel as 1/r, and a rigid, uniform positive background makes the system neutral. The energy includes the background's own. The n³ electrons move in all of space, and the background fills n × n × n cells, in the limit of large n.

## Result

The exact value is between -0.101448 and -0.0454815. The bounds differ by 55% of the size of the lower one.

## The claim in Lean 4

```lean
import Mathlib

open MeasureTheory

abbrev Space := EuclideanSpace ℝ (Fin 3)

/-- `ψ` is a normalised state of `N` electrons, of which the first `up` have spin up. -/
def IsState (N up : ℕ) (ψ : (Fin N → Space) → ℝ) : Prop :=
  ContDiff ℝ (⊤ : ℕ∞) ψ ∧ HasCompactSupport ψ ∧
    (∀ i j : Fin N, i ≠ j → (i.val < up ↔ j.val < up) → ∀ x, ψ (x ∘ Equiv.swap i j) = -ψ x) ∧
    ∫ x, ψ x ^ 2 = 1

noncomputable def kinetic {N : ℕ} (ψ : (Fin N → Space) → ℝ) : ℝ :=
  1 / 2 * ∫ x, ∑ i, ∑ k, fderiv ℝ ψ x (Pi.single i (EuclideanSpace.single k 1)) ^ 2

/-- The mean energy of `ψ`, if particles at `x` have the potential energy `V x`. -/
noncomputable def energy {N : ℕ} (V ψ : (Fin N → Space) → ℝ) : ℝ :=
  kinetic ψ + ∫ x, V x * ψ x ^ 2

/-- The edges of a cell, which has one electron and a unit of uniform positive charge. -/
noncomputable def edge : Fin 3 → Space :=
  ![!₂[6.448, 0, 0], !₂[0, 6.448, 0], !₂[0, 0, 6.448]]

/-- The electric potential at `r` of the positive charge in `n` cells along each edge. -/
noncomputable def background (n : ℕ) (r : Space) : ℝ :=
  ∫ t in Set.Icc (0 : Fin 3 → ℝ) (fun _ => n), 1 / ‖r - ∑ k, t k • edge k‖

/-- The Coulomb energy of electrons at `x` and of that positive charge. -/
noncomputable def coulomb {N : ℕ} (n : ℕ) (x : Fin N → Space) : ℝ :=
  (∑ i, ∑ j ∈ Finset.Iio i, 1 / ‖x i - x j‖) - (∑ i, background n (x i)) +
    (∫ t in Set.Icc (0 : Fin 3 → ℝ) (fun _ => n), background n (∑ k, t k • edge k)) / 2

/-- At every large enough size, every state's energy per electron is at least `bound`. -/
def Claim (bound : ℝ) : Prop :=
  ∀ᶠ n : ℕ in Filter.atTop, ∀ ψ, IsState (n ^ 3) (n ^ 3 / 2) ψ →
    n ^ 3 * bound ≤ energy (coulomb n) ψ
```

## Numerical facts

These assertions were checked in ball arithmetic. The proof assumes them, as the proposition `Facts` about exact real numbers, with their definitions in the namespace `Numerics`. A body of `...` stands for an array in the certificate.

```python
bits = 576
def nM() -> Nat: ...
def nF() -> Nat: ...
def nK() -> Nat: ...
def nJ() -> Nat: ...
def nS() -> Nat: ...
def nU() -> Nat: ...
def al() -> Real: ...
def ak() -> Real: ...
def eps() -> Real: ...
def dl() -> Real: ...
def u0() -> Real: ...
def du() -> Real: ...
def mu() -> Real: ...
def sca() -> Real: ...
def r0() -> Real: ...
def hh(a: Nat, b: Nat) -> Real: ...
def AA(j: Nat, a: Nat, b: Nat) -> Real: ...
def rawd(a: Nat, m: Nat, k: Nat) -> Real: ...
def Kd(i: Nat, j: Nat, m: Nat, k: Nat) -> Real: ...
def sg(d: Nat, s: Nat, a: Nat, S: Nat) -> Real: ...
def pm(s: Nat, a: Nat, S: Nat) -> Nat: ...
def gnn(a: Real) -> Real:
    return sqrt(pi/a)**3
def kd(i: Nat, j: Nat) -> Real:
    return 1 if i == j else 0
assert 0 < nM() and 0 < nS() and 0 < nK() and 0 < al() and 0 < eps() and 0 < dl() and 0 < u0() and 0 < du() and 0 < sca() and 0 < ak()
assert all(pm(s,a,S) < nS() and pm(s,a,pm(s,a,S)) == S and 0 <= sg(1,s,a,S)*sg(0,s,a,pm(s,a,S)) and sg(0,s,a,S)*kd(pm(s,a,S),0) == 0 for s in range(2) for a in range(nM()) for S in range(nS()))
assert all(pm(s,a,pm(t,b,S)) == pm(t,b,pm(s,a,S)) and all(sg(d,s,a,S)*sg(1,t,b,pm(s,a,S))+sg(1,t,b,S)*sg(d,s,a,pm(t,b,S)) == kd(d,0)*kd(s,t)*kd(a,b) for d in range(2)) for s in range(2) for a in range(nM()) for t in range(2) for b in range(nM()) for S in range(nS()))
assert all(hh(a,b) == hh(b,a) and all(AA(j,a,b) == AA(j,b,a) and AA(nJ()+j,a,b) == -AA(nJ()+j,b,a) for j in range(nJ())) for a in range(nM()) for b in range(nM()))
@table(nJ()+nJ(),nS(),nS())
def Ym(j: Nat, S: Nat, T: Nat) -> Real:
    return sum(AA(j,a,b)*sum(sg(1,s,a,S)*(sg(0,s,b,pm(s,a,S))*kd(pm(s,b,pm(s,a,S)),T)) for s in range(2)) for a in range(nM()) for b in range(nM()))
@table(nS(),nS())
def Y2(S: Nat, T: Nat) -> Real:
    return sum(sum(AA(j,b,a)*sum(sg(1,s,a,S)*(sg(0,s,b,pm(s,a,S))*Ym(j,pm(s,b,pm(s,a,S)),T)) for s in range(2)) for a in range(nM()) for b in range(nM())) for j in range(nJ()+nJ()))
@table(nS(),nS())
def H1(S: Nat, T: Nat) -> Real:
    return r0()*kd(S,T)+sum(hh(a,b)*sum(sg(1,s,a,S)*(sg(0,s,b,pm(s,a,S))*kd(pm(s,b,pm(s,a,S)),T)) for s in range(2)) for a in range(nM()) for b in range(nM()))-Y2(S,T)
@table(nS(),nS())
def H2(S: Nat, T: Nat) -> Real:
    return 0*kd(S,T)+sum((hh(a,b)+1*kd(a,b))*sum(sg(1,s,a,S)*(sg(0,s,b,pm(s,a,S))*kd(pm(s,b,pm(s,a,S)),T)) for s in range(2)) for a in range(nM()) for b in range(nM()))-Y2(S,T)
assert all(H1(S,T) == H1(T,S) and H2(S,T) == H2(T,S) and H2(0,T) == 0 for S in range(nS()) for T in range(nS()))
assert psd(nS(),lambda S,T: H1(S,T)) and psd(nS(),lambda S,T: H2(S,T)+kd(S,0)*kd(T,0))
def e1(m: Nat) -> Real:
    return (real(m)+1)*al()
def e2(m: Nat) -> Real:
    return (real(m)+2)*al()
def ek(m: Nat) -> Real:
    return eps()+real(m)*ak()
@table(nM(),nF())
def raw(a: Nat, m: Nat) -> Real:
    return sum(rawd(a,m,k) for k in range(4))
@table(nM(),nM())
def Gr(a: Nat, b: Nat) -> Real:
    return sum(raw(a,m)*raw(b,n)*gnn(e1(m)+e1(n)) for m in range(nF()) for n in range(nF()))
@table(nM(),nM())
def Lo(a: Nat, i: Nat) -> Real:
    def v(k: Nat) -> Real:
        return kd(a,k)-sum(sum(kd(a,m)*Gr(m,n)*Lo(b,n) for m in range(nM()) for n in range(nM()))*Lo(b,k) for b in range(a))
    return v(i)/sqrt(sum(v(m)*Gr(m,n)*v(n) for m in range(nM()) for n in range(nM())))
assert all(0 < sum(Lo(a,m)*Gr(m,n)*Lo(a,n) for m in range(nM()) for n in range(nM())) for a in range(nM()))
@table(nM(),nF())
def fc(a: Nat, m: Nat) -> Real:
    return sum(Lo(a,b)*raw(b,m) for b in range(nM()))
@table(nM(),nM(),2*nF())
def FF(a: Nat, b: Nat, k: Nat) -> Real:
    return sum((fc(a,m)*fc(b,n) if m+n == k else 0) for m in range(nF()) for n in range(nF()))
@table(1+(nJ()+nJ()),1+(nJ()+nJ()),nK())
def Kc(i: Nat, j: Nat, m: Nat) -> Real:
    return sum(Kd(i,j,m,k) for k in range(4))
def wc(m: Nat) -> Real:
    return sca()*sca()*Kc(0,0,m)
def gc(j: Nat, m: Nat) -> Real:
    return sca()*Kc(0,1+(nJ()+j),m)
def Uc(i: Nat, j: Nat, m: Nat) -> Real:
    return Kc(1+i,1+(nJ()+j),m)
@table(nJ(),nJ(),2*nF(),2*nF())
def WW(i: Nat, j: Nat, n: Nat, l: Nat) -> Real:
    return sum(AA(nJ()+j,a,b)*AA(i,c,d)*FF(c,a,n)*FF(d,b,l) for a in range(nM()) for b in range(nM()) for c in range(nM()) for d in range(nM()))
def ch(n: Nat) -> Real:
    return sum(hh(a,b)*FF(a,b,n) for a in range(nM()) for b in range(nM()))
def cg(m: Nat, n: Nat, l: Nat) -> Real:
    return sum(AA(nJ()+j,a,b)*gc(j,m)*fc(a,n)*fc(b,l) for j in range(nJ()) for a in range(nM()) for b in range(nM()))*gnn(ek(m)+ak()/2+e1(n))
def cu(m: Nat, n: Nat, l: Nat) -> Real:
    return sum(Uc(i,j,m)*WW(i,j,n,l) for i in range(nJ()) for j in range(nJ()))*gnn(ek(m)+e2(n))
def ag(m: Nat, n: Nat, l: Nat) -> Real:
    return (ek(m)+ak()/2)*e1(n)/(ek(m)+ak()/2+e1(n))+e1(l)
def au(m: Nat, n: Nat, l: Nat) -> Real:
    return ek(m)*e2(n)/(ek(m)+e2(n))+e2(l)
def C0(m: Nat, i: Nat, j: Nat) -> Real:
    return (Kc(i,j,m) if (i == 0 and j == 0) or (i < 1+nJ() and 1+nJ() <= j) else 0)+(1 if i == j and 0 < i and m == 0 else 0)
def E0(m: Nat) -> Real:
    return ek(m)
@table(2+(2*nF()+(nK()*nF()*nF()+nK()*(2*nF())*(2*nF()))),1,1)
def C1(m: Nat, i: Nat, j: Nat) -> Real:
    return (2*pi**2/dl()-mu() if m == 0 else -(2*pi**2/dl())) if m < 2 else (-ch(m-2) if m-2 < 2*nF() else (-cg((m-2-2*nF())//(nF())//(nF()),(m-2-2*nF())//(nF())%(nF()),(m-2-2*nF())%(nF())) if m-2-2*nF() < nK()*nF()*nF() else -cu((m-2-2*nF()-nK()*nF()*nF())//(2*nF())//(2*nF()),(m-2-2*nF()-nK()*nF()*nF())//(2*nF())%(2*nF()),(m-2-2*nF()-nK()*nF()*nF())%(2*nF()))))
@table(2+(2*nF()+(nK()*nF()*nF()+nK()*(2*nF())*(2*nF()))))
def E1(m: Nat) -> Real:
    return (0 if m == 0 else dl()) if m < 2 else (e2(m-2) if m-2 < 2*nF() else (ag((m-2-2*nF())//(nF())//(nF()),(m-2-2*nF())//(nF())%(nF()),(m-2-2*nF())%(nF())) if m-2-2*nF() < nK()*nF()*nF() else au((m-2-2*nF()-nK()*nF()*nF())//(2*nF())//(2*nF()),(m-2-2*nF()-nK()*nF()*nF())//(2*nF())%(2*nF()),(m-2-2*nF()-nK()*nF()*nF())%(2*nF()))))
def ew(m: Nat) -> Real:
    return ek(m)+ak()/2+ak()/2
@table(nU()+nK(),1,1)
def C2(m: Nat, i: Nat, j: Nat) -> Real:
    return 2*sqrt(pi)**3*du() if m < nU() else -(2*pi*wc(m-nU())*gnn(ew(m-nU())))
@table(nU()+nK())
def E2(m: Nat) -> Real:
    return pi**2*((u0()+real(m)*du())**2+(u0()+real(m)*du())*du()+du()**2/3) if m < nU() else pi**2/ew(m-nU())
def X0(b: Nat) -> Real: ...
def nb0() -> Nat: ...
def od0() -> Nat: ...
def ng0() -> Nat: ...
@table(nb0()+1,nK())
def W0(b: Nat, m: Nat) -> Real:
    return exp(-(E0(m)-E0(0))*X0(b))
@table(od0()+1,nK())
def Pw0(k: Nat, m: Nat) -> Real:
    return (E0(m)-E0(0))**k
@table(nb0(),od0(),1+(nJ()+nJ()),1+(nJ()+nJ()))
def T0(b: Nat, k: Nat, i: Nat, j: Nat) -> Real:
    return sum(C0(m,i,j)*W0(b,m)*Pw0(k,m) for m in range(nK()))*((-(X0(b+1)-X0(b)))**k/factorial(k))
@table(nb0())
def R0(b: Nat) -> Real:
    return sum(sum(abs(C0(m,i,j)) for i in range(1+(nJ()+nJ())) for j in range(1+(nJ()+nJ())))*W0(b,m)*Pw0(od0(),m) for m in range(nK()))*((X0(b+1)-X0(b))**od0()/factorial(od0()))+sum(sum(abs(T0(b,k,i,j)) for i in range(1+(nJ()+nJ())) for j in range(1+(nJ()+nJ())))*real(k)**2 for k in range(od0()))/real(ng0())**2
@table(ng0()+1,od0())
def Sp0(g: Nat, k: Nat) -> Real:
    return (real(g)/real(ng0()))**k
assert X0(0) == 0 and 0 < ng0() and 0 < nK() and all(E0(0) <= E0(m+1) for m in range(nK()-1)) and all(psd(1+(nJ()+nJ()),lambda i,j: sum(T0(b,k,i,j)*Sp0(g,k) for k in range(od0()))-(R0(b) if i == j else 0)) for b in range(nb0()) for g in range(ng0()+1)) and psd(1+(nJ()+nJ()),lambda i,j: C0(0,i,j)-(sum(sum(abs(C0(m+1,k,l)) for k in range(1+(nJ()+nJ())) for l in range(1+(nJ()+nJ())))*W0(nb0(),m+1) for m in range(nK()-1)) if i == j else 0))
def X1(b: Nat) -> Real: ...
def nb1() -> Nat: ...
def od1() -> Nat: ...
def ng1() -> Nat: ...
@table(nb1()+1,2+(2*nF()+(nK()*nF()*nF()+nK()*(2*nF())*(2*nF()))))
def W1(b: Nat, m: Nat) -> Real:
    return exp(-(E1(m)-E1(0))*X1(b))
@table(od1()+1,2+(2*nF()+(nK()*nF()*nF()+nK()*(2*nF())*(2*nF()))))
def Pw1(k: Nat, m: Nat) -> Real:
    return (E1(m)-E1(0))**k
@table(nb1(),od1(),1,1)
def T1(b: Nat, k: Nat, i: Nat, j: Nat) -> Real:
    return sum(C1(m,i,j)*W1(b,m)*Pw1(k,m) for m in range(2+(2*nF()+(nK()*nF()*nF()+nK()*(2*nF())*(2*nF())))))*((-(X1(b+1)-X1(b)))**k/factorial(k))
@table(nb1())
def R1(b: Nat) -> Real:
    return sum(sum(abs(C1(m,i,j)) for i in range(1) for j in range(1))*W1(b,m)*Pw1(od1(),m) for m in range(2+(2*nF()+(nK()*nF()*nF()+nK()*(2*nF())*(2*nF())))))*((X1(b+1)-X1(b))**od1()/factorial(od1()))+sum(sum(abs(T1(b,k,i,j)) for i in range(1) for j in range(1))*real(k)**2 for k in range(od1()))/real(ng1())**2
@table(ng1()+1,od1())
def Sp1(g: Nat, k: Nat) -> Real:
    return (real(g)/real(ng1()))**k
assert X1(0) == 0 and 0 < ng1() and 0 < 2+(2*nF()+(nK()*nF()*nF()+nK()*(2*nF())*(2*nF()))) and all(E1(0) <= E1(m+1) for m in range(2+(2*nF()+(nK()*nF()*nF()+nK()*(2*nF())*(2*nF())))-1)) and all(psd(1,lambda i,j: sum(T1(b,k,i,j)*Sp1(g,k) for k in range(od1()))-(R1(b) if i == j else 0)) for b in range(nb1()) for g in range(ng1()+1)) and psd(1,lambda i,j: C1(0,i,j)-(sum(sum(abs(C1(m+1,k,l)) for k in range(1) for l in range(1))*W1(nb1(),m+1) for m in range(2+(2*nF()+(nK()*nF()*nF()+nK()*(2*nF())*(2*nF())))-1)) if i == j else 0))
def X2(b: Nat) -> Real: ...
def nb2() -> Nat: ...
def od2() -> Nat: ...
def ng2() -> Nat: ...
@table(nb2()+1,nU()+nK())
def W2(b: Nat, m: Nat) -> Real:
    return exp(-(E2(m)-E2(0))*X2(b))
@table(od2()+1,nU()+nK())
def Pw2(k: Nat, m: Nat) -> Real:
    return (E2(m)-E2(0))**k
@table(nb2(),od2(),1,1)
def T2(b: Nat, k: Nat, i: Nat, j: Nat) -> Real:
    return sum(C2(m,i,j)*W2(b,m)*Pw2(k,m) for m in range(nU()+nK()))*((-(X2(b+1)-X2(b)))**k/factorial(k))
@table(nb2())
def R2(b: Nat) -> Real:
    return sum(sum(abs(C2(m,i,j)) for i in range(1) for j in range(1))*W2(b,m)*Pw2(od2(),m) for m in range(nU()+nK()))*((X2(b+1)-X2(b))**od2()/factorial(od2()))+sum(sum(abs(T2(b,k,i,j)) for i in range(1) for j in range(1))*real(k)**2 for k in range(od2()))/real(ng2())**2
@table(ng2()+1,od2())
def Sp2(g: Nat, k: Nat) -> Real:
    return (real(g)/real(ng2()))**k
assert X2(0) == 0 and 0 < ng2() and 0 < nU()+nK() and all(E2(0) <= E2(m+1) for m in range(nU()+nK()-1)) and all(psd(1,lambda i,j: sum(T2(b,k,i,j)*Sp2(g,k) for k in range(od2()))-(R2(b) if i == j else 0)) for b in range(nb2()) for g in range(ng2()+1)) and psd(1,lambda i,j: C2(0,i,j)-(sum(sum(abs(C2(m+1,k,l)) for k in range(1) for l in range(1))*W2(nb2(),m+1) for m in range(nU()+nK()-1)) if i == j else 0))
def Aa() -> Real:
    return (1/u0())**2
def rh() -> Real:
    return 1/6.448**3
assert -0.101448 < show(mu()-r0()/rh()+rh()*sum(wc(m) for m in range(nK()))-Aa()*rh()/(2*pi)-sum(wc(m)*gnn(ew(m)) for m in range(nK()))-sqrt(pi)**3/sqrt(Aa())/pi)
```

The certificate's arrays, by value or by size: nM = 5; nF = 24; nK = 56; nJ = 3; nS = 1024; nU = 24000; al = 34.30232491154066; ak = 51.453487367310984; eps = 3.119778276553976e-11; dl = 3.430232491154066e-07; u0 = 0.011453665057079792; du = 1.590786813483305e-05; mu = 0.19819354443752799; sca = 19.031821840990776; r0 = 8.226092504817501e-05; hh: 5 × 5; AA: 6 × 5 × 5; rawd: 5 × 24 × 4; Kd: 7 × 7 × 56 × 4; sg: 2 × 2 × 5 × 1024; pm: 2 × 5 × 1024; X0: 133; nb0 = 132; od0 = 80; ng0 = 3000; X1: 91; nb1 = 90; od1 = 125; ng1 = 5000; X2: 183; nb2 = 182; od2 = 80; ng2 = 5000.

The calls to `show` printed:

```text
[-0.1014478833193250177666552 +/- 4.64e-26]
```

## Proof

Comments that start with `-->` or `/->` are Lean's own output: what is new in the first goal and its hypotheses before the next tactic, apart from very long entries. In them, … is a subterm that hasn't changed since that goal or hypothesis was last shown.

```lean
noncomputable section
open MeasureTheory Real Filter Topology
instance haarProd {E F : Type} [NormedAddCommGroup E] [NormedSpace ℝ E] [FiniteDimensional ℝ E] [MeasureSpace E] [BorelSpace E] [(volume : Measure E).IsAddHaarMeasure] [NormedAddCommGroup F] [NormedSpace ℝ F] [FiniteDimensional ℝ F] [MeasureSpace F] [BorelSpace F] [(volume : Measure F).IsAddHaarMeasure] : (volume : Measure (E×F)).IsAddHaarMeasure := Measure.prod.instIsAddHaarMeasure _ _
variable {E F : Type} [NormedAddCommGroup E] [NormedSpace ℝ E] [FiniteDimensional ℝ E] [MeasureSpace E] [BorelSpace E] [(volume : Measure E).IsAddHaarMeasure] [NormedAddCommGroup F] [NormedSpace ℝ F] [FiniteDimensional ℝ F] [MeasureSpace F] [BorelSpace F] [(volume : Measure F).IsAddHaarMeasure]
def Nice (f : E → ℝ) : Prop := Measurable f ∧ ∃ c>0, ∃ C≥0, ∀ x, |f x| ≤ C*exp (-c*‖x‖)
def Bd (f : E → ℝ) : Prop := Measurable f ∧ ∃ C≥0, ∀ x, |f x| ≤ C
variable {f g : E → ℝ}
lemma Nice.bd (h : Nice f) : Bd f := by
  obtain ⟨m,c,hc,C,hC,h⟩ := h
  --> m : Measurable f;  c : ℝ;  hc : c > 0;  C : ℝ;  hC : C ≥ 0
  --> h : ∀ (x : E), |f x| ≤ C * rexp (-c * ‖x‖)
  exact ⟨m,C,hC,fun x => (h x).trans (mul_le_of_le_one_right hC (exp_le_one_iff.2 (by nlinarith [norm_nonneg x])))⟩
lemma Bd.const (c:ℝ) : Bd (fun _:E => c) := ⟨measurable_const,|c|,abs_nonneg _,fun _ => le_rfl⟩
lemma Bd.add (h : Bd f) (k : Bd g) : Bd (fun x => f x+g x) := by
  obtain ⟨m,C,hC,h⟩ := h; obtain ⟨n,D,hD,k⟩ := k
  --> m : Measurable f;  C : ℝ;  hC : C ≥ 0;  h : ∀ (x : E), |f x| ≤ C;  n : Measurable g;  D : ℝ
  --> hD : D ≥ 0;  k : ∀ (x : E), |g x| ≤ D
  exact ⟨m.add n,C+D,by positivity,fun x => (abs_add_le _ _).trans (add_le_add (h x) (k x))⟩
lemma Bd.mul (h : Bd f) (k : Bd g) : Bd (fun x => f x*g x) := by
  obtain ⟨m,C,hC,h⟩ := h; obtain ⟨n,D,hD,k⟩ := k
  --> m : Measurable f;  C : ℝ;  hC : C ≥ 0;  h : ∀ (x : E), |f x| ≤ C;  n : Measurable g;  D : ℝ
  --> hD : D ≥ 0;  k : ∀ (x : E), |g x| ≤ D
  exact ⟨m.mul n,C*D,by positivity,fun x => by rw [abs_mul]; /-> x : E  ⊢ |f x| * |g x| ≤ C * D -/ exact mul_le_mul (h x) (k x) (abs_nonneg _) hC⟩
lemma Bd.sub (h : Bd f) (k : Bd g) : Bd (fun x => f x-g x) := by
  simpa [sub_eq_add_neg] using h.add (k.mul (.const (-1)))
lemma Bd.comp (h : Bd f) (L : F → E) (m : Measurable L := by fun_prop) : Bd (fun x => f (L x)) := by
  obtain ⟨n,C,hC,h⟩ := h; /-> n : Measurable f;  C : ℝ;  hC : C ≥ 0;  h : ∀ (x : E), |f x| ≤ C -/ exact ⟨n.comp m,C,hC,fun x => h _⟩
lemma Bd.sum {ι : Type} {s : Finset ι} {f : ι → E → ℝ} (h : ∀ i, Bd (f i)) : Bd (fun x => ∑ i∈s, f i x) := by
  rw [← Finset.sum_fn]; /-> ⊢ Bd (∑ c ∈ s, f c) -/ exact Finset.sum_induction _ Bd (fun _ _ => Bd.add) (Bd.const 0) fun i _ => h i
lemma Nice.zero : Nice (fun _:E => 0) := ⟨measurable_const,1,one_pos,0,le_rfl,by simp⟩
lemma Nice.add (h : Nice f) (k : Nice g) : Nice (fun x => f x+g x) := by
  obtain ⟨m,c,hc,C,hC,h⟩ := h; obtain ⟨n,d,hd,D,hD,k⟩ := k
  --> m : Measurable f;  c : ℝ;  hc : c > 0;  C : ℝ;  hC : C ≥ 0
  --> h : ∀ (x : E), |f x| ≤ C * rexp (-c * ‖x‖);  n : Measurable g;  d : ℝ;  hd : d > 0;  D : ℝ
  --> hD : D ≥ 0;  k : ∀ (x : E), |g x| ≤ D * rexp (-d * ‖x‖)
  refine ⟨m.add n,min c d,by positivity,C+D,by positivity,fun x => ?_⟩
  --> x : E  ⊢ |(fun x => f x + g x) x| ≤ (C + D) * rexp (-min c d * ‖x‖)
  grw [abs_add_le,h,k,add_mul]; /-> ⊢ C * rexp (-c * ‖x‖) + D * rexp (-d * ‖x‖) ≤ C * rexp (-min c d * ‖x‖) + D * rexp (-min c d * ‖x‖) -/ gcongr <;> simp
lemma Nice.mul (h : Nice f) (k : Bd g) : Nice (fun x => f x*g x) := by
  obtain ⟨m,c,hc,C,hC,h⟩ := h; obtain ⟨n,D,hD,k⟩ := k
  --> m : Measurable f;  c : ℝ;  hc : c > 0;  C : ℝ;  hC : C ≥ 0
  --> h : ∀ (x : E), |f x| ≤ C * rexp (-c * ‖x‖);  n : Measurable g;  D : ℝ;  hD : D ≥ 0
  --> k : ∀ (x : E), |g x| ≤ D
  refine ⟨m.mul n,c,hc,C*D,by positivity,fun x => ?_⟩
  --> x : E  ⊢ |(fun x => f x * g x) x| ≤ C * D * rexp (-c * ‖x‖)
  grw [abs_mul,h,k]; /-> ⊢ C * rexp (-c * ‖x‖) * D ≤ C * D * rexp (-c * ‖x‖) -/ linarith
lemma Nice.lmul (h : Nice f) (k : Bd g) : Nice (fun x => g x*f x) := by simpa only [mul_comm] using h.mul k
lemma Nice.smul (h : Nice f) (c:ℝ) : Nice (fun x => c*f x) := h.lmul (.const c)
lemma Nice.sub (h : Nice f) (k : Nice g) : Nice (fun x => f x-g x) := by
  simpa [sub_eq_add_neg] using h.add (k.smul (-1))
lemma Nice.sum {ι : Type} {s : Finset ι} {f : ι → E → ℝ} (h : ∀ i, Nice (f i)) : Nice (fun x => ∑ i∈s, f i x) := by
  rw [← Finset.sum_fn]; /-> ⊢ Nice (∑ c ∈ s, f c) -/ exact Finset.sum_induction _ Nice (fun _ _ => Nice.add) Nice.zero fun i _ => h i
lemma Nice.prod {g : F → ℝ} (h : Nice f) (k : Nice g) : Nice (fun x : E×F => f x.1*g x.2) := by
  obtain ⟨m,c,hc,C,hC,h⟩ := h; obtain ⟨n,d,hd,D,hD,k⟩ := k
  --> m : Measurable f;  c : ℝ;  hc : c > 0;  C : ℝ;  hC : C ≥ 0
  --> h : ∀ (x : E), |f x| ≤ C * rexp (-c * ‖x‖);  n : Measurable g;  d : ℝ;  hd : d > 0;  D : ℝ
  --> hD : D ≥ 0;  k : ∀ (x : F), |g x| ≤ D * rexp (-d * ‖x‖)
  refine ⟨by fun_prop,min c d,by positivity,C*D,by positivity,fun x => ?_⟩
  --> x : E × F  ⊢ |(fun x => f x.1 * g x.2) x| ≤ C * D * rexp (-min c d * ‖x‖)
  grw [abs_mul,h,k]; rw [mul_mul_mul_comm,← exp_add]; gcongr
  --> ⊢ -c * ‖x.1‖ + -d * ‖x.2‖ ≤ -min c d * ‖x‖
  have : ‖x‖ ≤ ‖x.1‖+‖x.2‖ := by simp [Prod.norm_def]
  nlinarith [min_le_left c d,min_le_right c d,lt_min hc hd,norm_nonneg x.1,norm_nonneg x.2]
lemma Nice.comp (h : Nice f) (L : F → E) (hi : ∀ x, L x=0 → x=0 := by simp +contextual [Prod.ext_iff,sub_eq_zero] <;> grind)
    (ha : ∀ x y, L (x+y)=L x+L y := by intros; simp [add_sub_add_comm]) (hL : Continuous L := by fun_prop) : Nice (fun x => f (L x)) := by
  obtain ⟨m,c,hc,C,hC,h⟩ := h
  --> m : Measurable f;  c : ℝ;  hc : c > 0;  C : ℝ;  hC : C ≥ 0
  --> h : ∀ (x : E), |f x| ≤ C * rexp (-c * ‖x‖)
  let l := (AddMonoidHom.mk' L ha).toRealLinearMap hL
  obtain ⟨K,hK,k⟩ := l.toLinearMap.exists_antilipschitzWith (LinearMap.ker_eq_bot'.2 hi)
  --> K : NNReal;  hK : K > 0;  k : AntilipschitzWith K ⇑↑l
  refine ⟨m.comp hL.measurable,c/K,by positivity,C,hC,fun x => ?_⟩
  --> x : F  ⊢ |(fun x => f (L x)) x| ≤ C * rexp (-(c / ↑K) * ‖x‖)
  have : ‖x‖ ≤ K*‖L x‖ := k.le_mul_norm (map_zero _) x
  grw [h]; gcongr C*exp ?_; simp only [neg_mul,neg_le_neg_iff]; grw [this]; apply le_of_eq; /-> ⊢ c / ↑K * (↑K * ‖L x‖) = c * ‖L x‖ -/ field_simp
lemma int_exp {c:ℝ} (hc : 0<c) : Integrable (fun x:E => exp (-c*‖x‖)) := by
  let n := Module.finrank ℝ E+1
  have h := integrable_one_add_norm (μ := (volume : Measure E)) (r := n) (by simp [n])
  --> h : Integrable (fun x => (1 + ‖x‖) ^ (-↑n)) volume
  refine (h.const_mul (exp c*n.factorial/c^n)).mono' (Continuous.aestronglyMeasurable (by fun_prop)) (.of_forall fun x => ?_)
  --> x : E  ⊢ ‖rexp (-c * ‖x‖)‖ ≤ rexp c * ↑n.factorial / c ^ n * (1 + ‖x‖) ^ (-↑n)
  have := pow_div_factorial_le_exp (c*(1+‖x‖)) (by positivity) n
  --> this : (c * (1 + ‖x‖)) ^ n / ↑n.factorial ≤ rexp (c * (1 + ‖x‖))
  rw [mul_pow,mul_add,exp_add] at this
  --> this : c ^ n * (1 + ‖x‖) ^ n / ↑n.factorial ≤ rexp (c * 1) * rexp (c * ‖x‖)
  rw [rpow_neg (by positivity)]; simp [exp_neg]; field_simp at this ⊢; /-> this : c ^ n * (1 + ‖x‖) ^ n ≤ ↑n.factorial * rexp c * rexp (‖x‖ * c)  ⊢ c ^ n * (1 + ‖x‖) ^ n ≤ ↑n.factorial * rexp c * rexp (‖x‖ * c) -/ linarith
lemma Nice.int (h : Nice f) : Integrable f := by
  obtain ⟨m,c,hc,C,hC,h⟩ := h
  --> m : Measurable f;  c : ℝ;  hc : c > 0;  C : ℝ;  hC : C ≥ 0
  --> h : ∀ (x : E), |f x| ≤ C * rexp (-c * ‖x‖)
  exact ((int_exp hc).const_mul C).mono' m.aestronglyMeasurable (.of_forall h)
lemma Nice.ir {f : E×F → ℝ} (h : Nice f) : Nice (fun x => ∫ y, f (x,y)) := by
  obtain ⟨m,c,hc,C,hC,h⟩ := h
  --> m : Measurable f;  c : ℝ;  hc : c > 0;  C : ℝ;  hC : C ≥ 0
  --> h : ∀ (x : E × F), |f x| ≤ C * rexp (-c * ‖x‖)
  refine ⟨m.stronglyMeasurable.integral_prod_right'.measurable,c/2,by positivity,C*∫ y:F, exp (-(c/2)*‖y‖),by positivity,fun x => ?_⟩
  --> x : E
  --> ⊢ |(fun x => ∫ (y : F), f (x, y)) x| ≤ (C * ∫ (y : F), rexp (-(c / 2) * ‖y‖)) * rexp (-(c / 2) * ‖x‖)
  rw [mul_right_comm,← integral_const_mul,← norm_eq_abs]
  --> ⊢ ‖(fun x => ∫ (y : F), f (x, y)) x‖ ≤ ∫ (a : F), C * rexp (-(c / 2) * ‖x‖) * rexp (-(c / 2) * ‖a‖)
  refine norm_integral_le_of_norm_le ((int_exp (half_pos hc)).const_mul _) (.of_forall fun y => (h _).trans ?_)
  --> y : F  ⊢ C * rexp (-c * ‖(x, y)‖) ≤ C * rexp (-(c / 2) * ‖x‖) * rexp (-(c / 2) * ‖y‖)
  rw [mul_assoc,← exp_add]; gcongr; /-> ⊢ -c * ‖(x, y)‖ ≤ -(c / 2) * ‖x‖ + -(c / 2) * ‖y‖ -/ nlinarith [norm_fst_le (x,y),norm_snd_le (x,y)]
lemma Nice.sw {f : E×F → ℝ} (h : Nice f) : Nice (fun p:F×E => f (p.2,p.1)) := h.comp fun p:F×E => (p.2,p.1)
lemma Nice.il {f : E×F → ℝ} (h : Nice f) : Nice (fun y => ∫ x, f (x,y)) := h.sw.ir
lemma Nice.fr {f : E×F → ℝ} (h : Nice f) (x:E) : Nice (fun y => f (x,y)) := by
  obtain ⟨m,c,hc,C,hC,h⟩ := h
  --> m : Measurable f;  c : ℝ;  hc : c > 0;  C : ℝ;  hC : C ≥ 0
  --> h : ∀ (x : E × F), |f x| ≤ C * rexp (-c * ‖x‖)
  refine ⟨by fun_prop,c,hc,C,hC,fun y => ?_⟩
  --> y : F  ⊢ |(fun y => f (x, y)) y| ≤ C * rexp (-c * ‖y‖)
  grw [h]; gcongr C*exp ?_; /-> ⊢ -c * ‖(x, y)‖ ≤ -c * ‖y‖ -/ nlinarith [norm_snd_le (x,y)]
lemma Nice.fl {f : E×F → ℝ} (h : Nice f) (y:F) : Nice (fun x => f (x,y)) := h.sw.fr y
lemma Nice.swap {f : E → F → ℝ} (h : Nice fun p:E×F => f p.1 p.2) : ∫ x, ∫ y, f x y = ∫ y, ∫ x, f x y := integral_integral_swap h.int
lemma Nice.sh (h : Nice f) (z:E) : Nice (fun x => f (x-z)) := by
  obtain ⟨m,c,hc,C,hC,h⟩ := h
  --> m : Measurable f;  c : ℝ;  hc : c > 0;  C : ℝ;  hC : C ≥ 0
  --> h : ∀ (x : E), |f x| ≤ C * rexp (-c * ‖x‖)
  refine ⟨by fun_prop,c,hc,C*exp (c*‖z‖),by positivity,fun y => ?_⟩
  --> y : E  ⊢ |(fun x => f (x - z)) y| ≤ C * rexp (c * ‖z‖) * rexp (-c * ‖y‖)
  grw [h]; rw [mul_assoc,← exp_add]; gcongr; /-> ⊢ -c * ‖y - z‖ ≤ c * ‖z‖ + -c * ‖y‖ -/ nlinarith [norm_sub_norm_le y z]
lemma Bd.nice (h : Bd f) (k : HasCompactSupport f) : Nice f := by
  obtain ⟨m,C,hC,h⟩ := h
  --> m : Measurable f;  C : ℝ;  hC : C ≥ 0;  h : ∀ (x : E), |f x| ≤ C
  obtain ⟨R,-,k⟩ := k.exists_pos_le_norm
  --> R : ℝ;  k : ∀ (x : E), R ≤ ‖x‖ → f x = 0
  refine ⟨m,1,one_pos,C*exp R,by positivity,fun x => ?_⟩
  --> x : E  ⊢ |f x| ≤ C * rexp R * rexp (-1 * ‖x‖)
  rcases le_total R ‖x‖ with a|a
  --> a : R ≤ ‖x‖
  · rw [k x a,abs_zero]; /-> ⊢ 0 ≤ C * rexp R * rexp (-1 * ‖x‖) -/ positivity
  --> a : ‖x‖ ≤ R
  · rw [mul_assoc,← exp_add]; /-> ⊢ |f x| ≤ C * rexp (R + -1 * ‖x‖) -/ exact (h x).trans (le_mul_of_one_le_right hC (one_le_exp (by linarith)))
lemma nice_cc (h : Continuous f) (k : HasCompactSupport f) : Nice f := by
  obtain ⟨C,c⟩ := k.exists_bound_of_continuous h
  --> C : ℝ;  c : ∀ (x : E), ‖f x‖ ≤ C
  exact Bd.nice ⟨h.measurable,C,(norm_nonneg _).trans (c 0),c⟩ k
lemma isum {ι:Type} {s:Finset ι} {f : ι → E → ℝ} (h : ∀ i, Nice (f i)) : ∫ x, ∑ i∈s, f i x = ∑ i∈s, ∫ x, f i x := integral_finset_sum _ fun i _ => (h i).int
lemma ilin {ι:Type} {s:Finset ι} {f : ι → E → ℝ} (c:ι → ℝ) (h : ∀ i, Nice (f i)) : ∫ x, ∑ i∈s, c i*f i x = ∑ i∈s, c i*∫ x, f i x := by
  rw [isum fun i => (h i).smul _]; /-> ⊢ ∑ i ∈ s, ∫ (x : E), c i * f i x = ∑ i ∈ s, c i * ∫ (x : E), f i x -/ simp only [integral_const_mul]
macro "ic " x:ident : tactic => `(tactic| (refine integral_congr_ae (.of_forall fun $x => ?_); try dsimp only))
macro "sc " x:ident : tactic => `(tactic| (refine Finset.sum_congr rfl fun $x _ => ?_; try dsimp only))

def ga (a:ℝ) (k:Space) := exp (-a*‖k‖^2)
def gn (a:ℝ) := √(π/a)^3
def G (a:ℝ) (z:Space) := gn a*ga (π^2/a) z
def cas (k z:Space) := cos (2*π*inner ℝ k z)+sin (2*π*inner ℝ k z)
def Ht (f:Space → ℝ) (k:Space) := ∫ z, cas k z*f z
def cv (f g:Space → ℝ) (z:Space) := ∫ y, f (z-y)*g y
lemma cas_comm (k z) : cas k z=cas z k := by simp [cas,real_inner_comm]
lemma cas_le (k z) : |cas k z| ≤ 2 := by unfold cas; grw [abs_add_le,abs_cos_le_one,abs_sin_le_one]; /-> ⊢ 1 + 1 ≤ 2 -/ norm_num
@[fun_prop] lemma cas_c : Continuous fun p:Space×Space => cas p.1 p.2 := by unfold cas; /-> ⊢ Continuous fun p => cos (2 * π * inner ℝ p.1 p.2) + sin (2 * π * inner ℝ p.1 p.2) -/ fun_prop
lemma bcas (u v : E → Space) (h:Continuous u := by fun_prop) (k:Continuous v := by fun_prop) : Bd fun x => cas (u x) (v x) :=
  ⟨Continuous.measurable (by fun_prop),2,by norm_num,fun _ => cas_le _ _⟩
variable {a b:ℝ}
lemma nga (h:0<a) : Nice (ga a) := by
  refine ⟨by unfold ga; fun_prop,a,h,exp a,by positivity,fun x => ?_⟩
  --> x : Space  ⊢ |ga a x| ≤ rexp a * rexp (-a * ‖x‖)
  rw [ga,abs_exp,← exp_add]; gcongr; /-> ⊢ -a * ‖x‖ ^ 2 ≤ a + -a * ‖x‖ -/ nlinarith [sq_nonneg (‖x‖-1),norm_nonneg x]
lemma nG (h:0<a) : Nice (G a) := (nga (by positivity)).smul _
lemma G0 (a z) : 0≤G a z := by unfold G gn ga; /-> ⊢ 0 ≤ √(π / a) ^ 3 * rexp (-(π ^ 2 / a) * ‖z‖ ^ 2) -/ positivity
lemma Gs (a x y) : G a (x-y)=G a (y-x) := by simp [G,ga,norm_sub_rev]
lemma ga_add (a b k) : ga (a+b) k=ga a k*ga b k := by simp only [ga,← exp_add]; /-> ⊢ rexp (-(a + b) * ‖k‖ ^ 2) = rexp (-a * ‖k‖ ^ 2 + -b * ‖k‖ ^ 2) -/ ring_nf
lemma gcas (h:0<a) (k y) : ∫ z, ga a z*cas k (z+y) = G a k*cas k y := by
  have h' : 0<(a:ℂ).re := h
  have i := GaussianFourier.integrable_cexp_neg_mul_sq_norm_add h' (2*π*Complex.I) k
  --> i : Integrable (fun v => Complex.exp (-↑a * ↑‖v‖ ^ 2 + 2 * ↑π * Complex.I * ↑(inner ℝ k v))) volume
  have e := GaussianFourier.integral_cexp_neg_mul_sq_norm_add h' (2*π*Complex.I) k
  --> e : ∫ (v : Space), Complex.exp (-↑a * ↑‖v‖ ^ 2 + 2 * ↑π * Complex.I * ↑(inner ℝ k v)) = (↑π / ↑a) ^ (↑(Module.finrank ℝ Space) / 2) * Complex.exp ((2 * ↑π * Complex.I) ^ 2 * ↑‖k‖ ^ 2 / (4 * ↑a))
  have q : (π/a:ℂ)^((Module.finrank ℝ Space:ℂ)/2)*Complex.exp ((2*π*Complex.I)^2*‖k‖^2/(4*a)) = (G a k:ℝ) := by
    rw [G,Complex.ofReal_mul]; congr 1
    --> ⊢ (↑π / ↑a) ^ (↑(Module.finrank ℝ Space) / 2) = ↑(gn a)
    · rw [gn,sqrt_eq_rpow,← rpow_natCast,← rpow_mul (by positivity),Complex.ofReal_cpow (by positivity)]; /-> ⊢ (↑π / ↑a) ^ (↑(Module.finrank ℝ Space) / 2) = ↑(π / a) ^ ↑(1 / 2 * ↑3) -/ norm_num
    --> ⊢ Complex.exp ((2 * ↑π * Complex.I) ^ 2 * ↑‖k‖ ^ 2 / (4 * ↑a)) = ↑(ga (π ^ 2 / a) k)
    · simp [ga,mul_pow]; /-> ⊢ Complex.exp (-(2 ^ 2 * ↑π ^ 2 * ↑‖k‖ ^ 2) / (4 * ↑a)) = Complex.exp (-(↑π ^ 2 / ↑a * ↑‖k‖ ^ 2)) -/ ring_nf
  have r := integral_re (i.mul_const ⟨cas k y,sin (2*π*inner ℝ k y)-cos (2*π*inner ℝ k y)⟩)
  --> r : ∫ (x : Space), RCLike.re (Complex.exp (-↑a * ↑‖x‖ ^ 2 + 2 * ↑π * Complex.I * ↑(inner ℝ k x)) * { re := cas k y, im := sin (2 * π * inner ℝ k y) - cos (2 * π * inner ℝ k y) }) = RCLike.re (∫ (x : Space), Complex.exp (-↑a * ↑‖x‖ ^ 2 + 2 * ↑π * Complex.I * ↑(inner ℝ k x)) * { re := cas k y, im := sin (2 * π * inner ℝ k y) - cos (2 * π * inner ℝ k y) })
  rw [integral_mul_const,e,q] at r
  --> r : … = RCLike.re (↑(G a k) * …)
  refine Eq.trans ?_ (r.trans (by simp))
  --> ⊢ … = ∫ (x : Space), RCLike.re (Complex.exp (-↑a * ↑‖x‖ ^ 2 + 2 * ↑π * Complex.I * ↑(inner ℝ k x)) * { re := cas k y, im := sin (2 * π * inner ℝ k y) - cos (2 * π * inner ℝ k y) })
  ic z
  --> z : Space
  --> ⊢ ga a z * cas k (z + y) = RCLike.re (Complex.exp (-↑a * ↑‖z‖ ^ 2 + 2 * ↑π * Complex.I * ↑(inner ℝ k z)) * …)
  simp [Complex.exp_re,Complex.exp_im,ga,cas,inner_add_right,mul_add,cos_add,sin_add,sq]; ring
lemma Gcas (h:0<a) (k y) : ∫ z, G a z*cas k (z+y) = ga a k*cas k y := by
  simp only [G,mul_assoc,integral_const_mul]; rw [gcas (by positivity),G,← mul_assoc,← mul_assoc,gn,gn,← mul_pow,← sqrt_mul (by positivity)]
  --> ⊢ √(π / a * (π / (π ^ 2 / a))) ^ 3 * ga (π ^ 2 / (π ^ 2 / a)) k * cas k y = ga a k * cas k y
  have : π/a*(π/(π^2/a))=1 := by field_simp
  simp [this]
lemma Gint (h:0<a) (y) : ∫ z, G a (z-y)=1 := by rw [integral_sub_right_eq_self]; /-> ⊢ ∫ (x : Space), G a x = 1 -/ simpa [cas,ga] using Gcas h 0 0
structure FT (f p : Space → ℝ) : Prop where
  n : Nice f
  m : Nice p
  s : ∀ x y, f (x-y)=f (y-x)
  fw : ∀ k y, ∫ z, f (z-y)*cas k z = p k*cas k y
  bw : ∀ x y, ∫ k, p k*(cas k x*cas k y) = f (x-y)
lemma ftG (h:0<a) : FT (G a) (ga a) := by
  refine ⟨nG h,nga h,Gs a,fun k y => ?_,fun x y => ?_⟩
  --> k y : Space  ⊢ ∫ (z : Space), G a (z - y) * cas k z = ga a k * cas k y
  · rw [← Gcas h,← integral_add_right_eq_self _ y]; /-> ⊢ ∫ (x : Space), G a (x + y - y) * cas k (x + y) ∂volume = ∫ (z : Space), G a z * cas k (z + y) -/ simp
  --> x y : Space  ⊢ ∫ (k : Space), ga a k * (cas k x * cas k y) = G a (x - y)
  · have e (k) : ∫ z, ga a z*cas k z=G a k := by simpa [cas] using gcas h k 0
    have := ilin (s := .univ) ![1/2,1/2,1/2,-1/2] fun i:Fin 4 => (nga h).mul (bcas (fun _ => ![x-y,y-x,x+y,0-(x+y)] i) fun z => z)
    --> this : ∫ (x_1 : Space), ∑ i, ![1 / 2, 1 / 2, 1 / 2, -1 / 2] i * (ga a x_1 * cas (![x - y, y - x, x + y, 0 - (x + y)] i) x_1) = ∑ i, ![1 / 2, 1 / 2, 1 / 2, -1 / 2] i * ∫ (x_1 : Space), ga a x_1 * cas (![x - y, y - x, x + y, 0 - (x + y)] i) x_1
    simp only [e] at this
    --> this : … = ∑ x_1, ![1 / 2, 1 / 2, 1 / 2, -1 / 2] x_1 * G a (![x - y, y - x, x + y, 0 - (x + y)] x_1)
    refine Eq.trans ?_ (this.trans ?_)
    --> ⊢ … = ∫ (x_1 : Space), ∑ i, ![1 / 2, 1 / 2, 1 / 2, -1 / 2] i * (ga a x_1 * cas (![x - y, y - x, x + y, 0 - (x + y)] i) x_1)
    · ic k; simp [Fin.sum_univ_four,cas_comm _ k]; simp [cas,inner_add_right,inner_sub_right,mul_add,mul_sub,cos_add,sin_add,cos_sub,sin_sub]; /-> k : Space  ⊢ (long) -/ ring
    --> ⊢ ∑ x_1, ![1 / 2, 1 / 2, 1 / 2, -1 / 2] x_1 * G a (![x - y, y - x, x + y, 0 - (x + y)] x_1) = G a (x - y)
    · simp [Fin.sum_univ_four,-zero_sub,Gs a 0,Gs a y]; /-> ⊢ 2⁻¹ * G a (x - y) + 2⁻¹ * G a (x - y) + 2⁻¹ * G a (x + y) + -1 / 2 * G a (x + y) = G a (x - y) -/ ring
lemma FT.lin {ι:Type} {s:Finset ι} {f p : ι → Space → ℝ} (c:ι → ℝ) (h : ∀ i, FT (f i) (p i)) : FT (fun z => ∑ i∈s, c i*f i z) (fun z => ∑ i∈s, c i*p i z) := by
  refine ⟨.sum fun i => (h i).n.smul _,.sum fun i => (h i).m.smul _,fun x y => by simp only [(h _).s x],fun k y => ?_,fun x y => ?_⟩ <;> simp only [Finset.sum_mul,mul_assoc]
  --> k y : Space
  --> ⊢ ∫ (z : Space), ∑ x ∈ s, c x * (f x (z - y) * cas k z) = ∑ x ∈ s, c x * (p x k * cas k y)
  · rw [ilin _ fun i => ((h i).n.sh y).mul (bcas _ _)]; /-> ⊢ ∑ i ∈ s, c i * ∫ (x : Space), f i (x - y) * cas k x = ∑ x ∈ s, c x * (p x k * cas k y) -/ simp only [(h _).fw]
  --> x y : Space
  --> ⊢ ∫ (k : Space), ∑ x_1 ∈ s, c x_1 * (p x_1 k * (cas k x * cas k y)) = ∑ i ∈ s, c i * f i (x - y)
  · rw [ilin _ fun i => (h i).m.mul ((bcas _ _).mul (bcas _ _))]; /-> ⊢ ∑ i ∈ s, c i * ∫ (x_1 : Space), p i x_1 * (cas x_1 x * cas x_1 y) = ∑ i ∈ s, c i * f i (x - y) -/ simp only [(h _).bw]
variable {u v w p q : Space → ℝ}
lemma Nice.sk (h:Nice u) (k:Nice f) (L:E → Space) (ha : ∀ x y, L (x+y)=L x+L y := by simp) (hL : Continuous L := by fun_prop) : Nice fun p:Space×E => u (p.1-L p.2)*f p.2 := by
  have : L 0=0 := by simpa using ha 0 0
  exact (h.prod k).comp (fun p:Space×E => (p.1-L p.2,p.2)) (by rintro ⟨a,b⟩; simp; rintro h rfl; simp_all) (by intros; simp [ha]; /-> x✝ y✝ : Space × E  ⊢ x✝.1 + y✝.1 - (L x✝.2 + L y✝.2) = x✝.1 - L x✝.2 + (y✝.1 - L y✝.2) -/ abel)
lemma Nice.conv (h:Nice u) (k:Nice v) : Nice (cv u v) := (h.sk k fun x => x).ir
lemma Nice.ht (h:Nice u) : Bd (Ht u) := by
  have := h.1
  --> this : Measurable u
  refine ⟨(Measurable.stronglyMeasurable (f := fun p:Space×Space => cas p.1 p.2*u p.2) (by fun_prop)).integral_prod_right'.measurable,∫ z, 2*|u z|,by positivity,fun k => ?_⟩
  --> k : Space  ⊢ |Ht u k| ≤ ∫ (z : Space), 2 * |u z|
  rw [← norm_eq_abs]; refine norm_integral_le_of_norm_le (h.int.abs.const_mul 2) (.of_forall fun z => ?_)
  --> z : Space  ⊢ ‖cas k z * u z‖ ≤ 2 * |u z|
  grw [norm_eq_abs,abs_mul,cas_le]
lemma FT.adj (h:FT u p) (k:Nice v) (l:Bd w) : ∫ z, w z*cv u v z = ∫ z, cv u w z*v z := by
  simp only [cv,← integral_const_mul,← integral_mul_const]
  --> ⊢ ∫ (z : Space) (a : Space), w z * (u (z - a) * v a) = ∫ (z : Space) (a : Space), u (z - a) * w a * v z
  rw [Nice.swap ((h.n.sk k fun x => x).lmul (l.comp Prod.fst))]; ic x; ic y; rw [h.s]; /-> x y : Space  ⊢ w y * (u (x - y) * v x) = u (x - y) * w y * v x -/ ring
lemma FT.hcv (h:FT u p) (n:Nice v) (k) : Ht (cv u v) k=p k*Ht v k := by
  rw [Ht,h.adj n (bcas _ _),Ht,← integral_const_mul]; ic y; /-> y : Space  ⊢ cv u (fun x => cas k x) y * v y = p k * (cas k y * v y) -/ simp only [cv,h.s y,h.fw,mul_assoc]
lemma ht_adj (h:Nice u) (k:Nice v) : ∫ z, u z*Ht v z = ∫ z, Ht u z*v z := by
  simp only [Ht,← integral_const_mul,← integral_mul_const,mul_left_comm (u _)]
  --> ⊢ ∫ (z : Space) (a : Space), cas z a * (u z * v a) = ∫ (z : Space) (a : Space), cas z a * u a * v z
  rw [Nice.swap ((h.prod k).lmul (bcas _ _))]; ic x; ic y; rw [cas_comm]; /-> x y : Space  ⊢ cas x y * (u y * v x) = cas x y * u y * v x -/ ring
lemma FT.inv (h:FT u p) (n:Nice v) (y) : ∫ k, p k*cas k y*Ht v k=cv u v y := by
  rw [ht_adj (h.m.mul (bcas _ _)) n]; ic z; rw [← h.bw]; congr 1; ic k; rw [cas_comm z]; /-> z k : Space  ⊢ cas k z * (p k * cas k y) = p k * (cas k y * cas k z) -/ ring
lemma FT.par (h:FT u p) (n:Nice v) (m:Nice w) : ∫ k, p k*(Ht v k*Ht w k)=∫ z, cv u v z*w z := by
  simp only [← mul_assoc]; rw [ht_adj (h.m.mul n.ht) m]; ic z; rw [← h.inv n]; congr 1; ic k; rw [cas_comm z]; /-> z k : Space  ⊢ cas k z * (p k * Ht v k) = p k * cas k z * Ht v k -/ ring
lemma FT.hsh (h:FT u p) (k y) : Ht (fun z => u (z-y)) k=p k*cas k y := by rw [← h.fw]; ic z; /-> z : Space  ⊢ cas k z * u (z - y) = u (z - y) * cas k z -/ ring
lemma FT.ov (h:FT u p) (k:FT v q) (x y) : ∫ z, u (z-x)*v (z-y)=∫ k, p k*q k*(cas k x*cas k y) := by
  simp only [h.s _ x]; refine (h.inv (k.n.sh y) x).symm.trans ?_; ic z; rw [k.hsh]; /-> z : Space  ⊢ p z * cas z x * (q z * cas z y) = p z * q z * (cas z x * cas z y) -/ ring
lemma FT.ov' {r} (h:FT u p) (k:FT v q) (l:FT w r) (e:∀ k,p k*q k=r k) (x y) : ∫ z, u (z-x)*v (z-y)=w (x-y) := by simp only [h.ov k,e,l.bw]
lemma FT.cvcv {r f} (h:FT u p) (k:FT v q) (l:FT w r) (e:∀ k,p k*q k=r k) (n:Nice f) : cv u (cv v f)=cv w f := by
  ext x; rw [← h.inv (k.n.conv n),← l.inv n]; ic z; rw [k.hcv n,← e]; /-> x z : Space  ⊢ p z * cas z x * (q z * Ht f z) = p z * q z * cas z x * Ht f z -/ ring
lemma Gmul (h:0<a) (k:0<b) (z) : G a z*G b z=gn (a+b)*G (a*b/(a+b)) z := by
  simp only [G]; rw [mul_mul_mul_comm,← ga_add,← mul_assoc]; congr 1
  --> ⊢ gn a * gn b = gn (a + b) * gn (a * b / (a + b))
  · simp only [gn,← mul_pow]; rw [← sqrt_mul (by positivity),← sqrt_mul (by positivity)]; congr 2; /-> ⊢ π / a * (π / b) = π / (a + b) * (π / (a * b / (a + b))) -/ field_simp
  --> ⊢ ga (π ^ 2 / a + π ^ 2 / b) z = ga (π ^ 2 / (a * b / (a + b))) z
  · congr 1; field_simp; /-> ⊢ b + a = a + b -/ ring
lemma Gint' (h:0<a) (y) : ∫ z, G a (y-z)=1 := by simp only [Gs a y,Gint h]
lemma cv_int (h:0<a) (n:Nice v) : ∫ z, cv (G a) v z=∫ z,v z := by simpa [Ht,cas,ga] using (ftG h).hcv n 0
lemma Nice.sq (h:Nice f) : Nice fun x => f x^2 := by simpa only [pow_two] using h.mul h.bd
lemma nGs (h:0<a) (y) : Nice fun z => G a (y-z) := by simpa only [Gs a y] using (nG h).sh y
lemma jensen (h:0<a) (n:Bd v) (z) : cv (G a) v z^2 ≤ cv (G a) (fun y => v y*v y) z := by
  set c := cv (G a) v z with hc
  --> ⊢ c ^ 2 ≤ cv (G a) (fun y => v y * v y) z
  have g := nGs h z
  --> g : Nice fun z_1 => G a (z - z_1)
  have := integral_mono ((g.mul n).smul (2*c)).int ((g.mul (n.mul n)).add (g.smul (c^2))).int fun y => by dsimp; /-> y : Space  ⊢ 2 * c * (G a (z - y) * v y) ≤ G a (z - y) * (v y * v y) + c ^ 2 * G a (z - y) -/ nlinarith [mul_nonneg (G0 a (z-y)) (sq_nonneg (v y-c))]
  --> this : ∫ (x : Space), 2 * c * (G a (z - x) * v x) ≤ ∫ (x : Space), G a (z - x) * (v x * v x) + c ^ 2 * G a (z - x)
  rw [integral_add (g.mul (n.mul n)).int (g.smul _).int,integral_const_mul,integral_const_mul,Gint' h] at this
  --> this : 2 * c * ∫ (a_1 : Space), G a (z - a_1) * v a_1 ≤ (∫ (a_1 : Space), G a (z - a_1) * (v a_1 * v a_1)) + c ^ 2 * 1
  unfold cv at hc ⊢; rw [← hc] at this; /-> hc : c = ∫ (y : Space), G a (z - y) * v y;  this : 2 * c * c ≤ (∫ (a_1 : Space), G a (z - a_1) * (v a_1 * v a_1)) + c ^ 2 * 1  ⊢ c ^ 2 ≤ ∫ (y : Space), G a (z - y) * (fun y => v y * v y) y -/ linarith
lemma young (h:0<a) (n:Nice v) : ∫ z, cv (G a) v z*v z ≤ ∫ z,v z*v z := by
  have m := n.mul n.bd
  --> m : Nice fun x => v x * v x
  have := integral_mono ((((nG h).conv n).mul n.bd).smul 2).int (((nG h).conv m).add m).int fun z => by dsimp; /-> z : Space  ⊢ 2 * (cv (G a) v z * v z) ≤ cv (G a) (fun x => v x * v x) z + v z * v z -/ nlinarith [jensen h n.bd z,sq_nonneg (cv (G a) v z-v z)]
  --> this : ∫ (x : Space), 2 * (cv (G a) v x * v x) ≤ ∫ (x : Space), cv (G a) (fun x => v x * v x) x + v x * v x
  rw [integral_add ((nG h).conv m).int m.int,cv_int h m,integral_const_mul] at this; /-> this : 2 * ∫ (a_1 : Space), cv (G a) v a_1 * v a_1 ≤ (∫ (z : Space), v z * v z) + ∫ (a : Space), v a * v a -/ linarith
end
noncomputable section
open Finset
namespace ED
variable {ι μ τ W F κ : Type} [DecidableEq ι] [Fintype ι] [DecidableEq μ] [Fintype μ] [DecidableEq τ] [Fintype τ] [Fintype κ] [AddCommGroup W] [Module ℝ W] [AddCommGroup F] [Module ℝ F]
structure MU (T : ι → μ → μ → Module.End ℝ W) : Prop where
  mul : ∀ i a b c d x, T i a b (T i c d x)=if b=c then T i a d x else 0
  com : ∀ i j, i≠j → ∀ a b c d x, T i a b (T j c d x)=T j c d (T i a b x)
structure CAR (c d : τ → μ → Module.End ℝ F) : Prop where
  cd : ∀ s a t b u, c s a (d t b u)=(if s=t then if a=b then u else 0 else 0)-d t b (c s a u)
  dd : ∀ s a t b u, d s a (d t b u)= -d t b (d s a u)
  pos : ∀ s u, u+∑ a, d s a (c s a u)=0 → u=0
  vac : ∃ v, v≠0 ∧ ∀ s a, c s a v=0
variable (T : ι → μ → μ → Module.End ℝ W) (c d : τ → μ → Module.End ℝ F) (σ : ι → τ) (o:μ)
inductive Good : Finset ι → (W →ₗ[ℝ] F) → Prop
 | z (Φ : W →ₗ[ℝ] F) : (∀ s a x, c s a (Φ x)=0) → Good ∅ Φ
 | q s Φ i : i∉s → Good s Φ → Good (insert i s) (Φ ∘ₗ (1-∑ a,T i a a))
 | r s Φ i : i∉s → Good s Φ → Good (insert i s) (∑ a, d (σ i) a ∘ₗ Φ ∘ₗ T i o a)
def Pauli (s:Finset ι) : Submodule ℝ W where
  carrier := {x | ∀ i∈s, ∀ j∈s, i≠j → σ i=σ j → ∀ a b c d, T i c a (T j d b x)= -T i c b (T j d a x)}
  zero_mem' := by simp
  add_mem' h k i hi j hj n e a b c d := by simp only [map_add,h i hi j hj n e a,k i hi j hj n e a]; /-> ⊢ -(T i c b) ((T j d a) a✝) + -(T i c b) ((T j d a) b✝) = -((T i c b) ((T j d a) a✝) + (T i c b) ((T j d a) b✝)) -/ abel
  smul_mem' r x h i hi j hj n e a b c d := by simp [h i hi j hj n e a]
def ef (a b) := ∑ t,d t a*c t b
def ew (a b) := ∑ i,T i a b
variable {T c d σ o}
lemma Good.tw (m:MU T) (k:CAR c d) {s Φ} (g:Good T c d σ o s Φ) (a b x) : Φ (∑ i∈s,T i a b x)=ef c d a b (Φ x) := by
  have cm (s:Finset ι) (i) (h:i∉s) (e f x) : T i e f (∑ j∈s,T j a b x)=∑ j∈s,T j a b (T i e f x) := by
    rw [map_sum]; /-> ⊢ ∑ x_1 ∈ s, (T i e f) ((T x_1 a b) x) = ∑ j ∈ s, (T j a b) ((T i e f) x) -/ exact sum_congr rfl fun j hj => m.com _ _ (by grind) ..
  induction g generalizing x with
  --> h : ∀ (s : τ) (a : μ) (x : W), (c s a) (Φ x) = 0  ⊢ Φ (∑ i ∈ ∅, (T i a b) x) = (ef c d a b) (Φ x)
  | z Φ h => simp [ef,h]
  | q s Φ i h g ih =>
    --> i : ι;  h : i ∉ s;  ih : ∀ (x : W), Φ (∑ i ∈ s, (T i a b) x) = (ef c d a b) (Φ x)
    --> ⊢ (Φ ∘ₗ (1 - ∑ a, T i a a)) (∑ i ∈ insert i s, (T i a b) x) = (ef c d a b) ((Φ ∘ₗ (1 - ∑ a, T i a a)) x)
    rw [sum_insert h,map_add]
    --> ⊢ (Φ ∘ₗ (1 - ∑ a, T i a a)) ((T i a b) x) + (Φ ∘ₗ (1 - ∑ a, T i a a)) (∑ x_1 ∈ s, (T x_1 a b) x) = …
    simp only [LinearMap.comp_apply,LinearMap.sub_apply,LinearMap.sum_apply,cm s i h,m.mul,map_sub,map_sum _ _ univ,ih,Module.End.one_apply]
    --> ⊢ Φ ((T i a b) x) - ∑ x_1, Φ (if x_1 = a then (T i x_1 b) x else 0) + ((ef c d a b) (Φ x) - ∑ x_1, (ef c d a b) (Φ ((T i x_1 x_1) x))) = (ef c d a b) (Φ x) - ∑ x_1, (ef c d a b) (Φ ((T i x_1 x_1) x))
    simp [apply_ite Φ]
  | r s Φ i h g ih =>
    --> i : ι;  h : i ∉ s;  ih : ∀ (x : W), Φ (∑ i ∈ s, (T i a b) x) = (ef c d a b) (Φ x)
    --> ⊢ (∑ a, d (σ i) a ∘ₗ Φ ∘ₗ T i o a) (∑ i ∈ insert i s, (T i a b) x) = (ef c d a b) ((∑ a, d (σ i) a ∘ₗ Φ ∘ₗ T i o a) x)
    rw [sum_insert h,map_add]
    --> ⊢ (∑ a, d (σ i) a ∘ₗ Φ ∘ₗ T i o a) ((T i a b) x) + (∑ a, d (σ i) a ∘ₗ Φ ∘ₗ T i o a) (∑ x_1 ∈ s, (T x_1 a b) x) = …
    simp only [LinearMap.comp_apply,LinearMap.sum_apply,cm s i h,m.mul,ih,map_sum _ _ univ]
    --> ⊢ ∑ x_1, (d (σ i) x_1) (Φ (if x_1 = a then (T i o b) x else 0)) + ∑ x_1, (d (σ i) x_1) ((ef c d a b) (Φ ((T i o x_1) x))) = ∑ x_1, (ef c d a b) ((d (σ i) x_1) (Φ ((T i o x_1) x)))
    simp [ef,k.cd,k.dd _ a,apply_ite Φ,apply_ite (d _ _),sum_add_distrib]
lemma Good.anti (m:MU T) (k:CAR c d) {s Φ} (g:Good T c d σ o s Φ) (t a b x y) (H:∀ j∈s, t=σ j → T j o a x= -T j o b y) : c t a (Φ x)= -c t b (Φ y) := by
  induction g generalizing x y with
  --> h : ∀ (s : τ) (a : μ) (x : W), (c s a) (Φ x) = 0;  H : ∀ j ∈ ∅, t = σ j → (T j o a) x = -(T j o b) y
  | z Φ h => simp [h]
  | q s Φ i h g ih =>
    --> i : ι;  h : i ∉ s
    --> ih : ∀ (x y : W), (∀ j ∈ s, t = σ j → (T j o a) x = -(T j o b) y) → (c t a) (Φ x) = -(c t b) (Φ y)
    --> H : ∀ j ∈ insert i s, t = σ j → (T j o a) x = -(T j o b) y
    --> ⊢ (c t a) ((Φ ∘ₗ (1 - ∑ a, T i a a)) x) = -(c t b) ((Φ ∘ₗ (1 - ∑ a, T i a a)) y)
    apply ih; intro j hj e
    --> j : ι;  hj : j ∈ s;  e : t = σ j
    --> ⊢ (T j o a) ((1 - ∑ a, T i a a) x) = -(T j o b) ((1 - ∑ a, T i a a) y)
    simp [m.com j i (by grind),H j (by simp [hj]) e]; /-> ⊢ -(T j o b) y + ∑ x, (T i x x) ((T j o b) y) = ∑ x, (T i x x) ((T j o b) y) - (T j o b) y -/ abel
  | r s Φ i h g ih =>
    --> i : ι;  h : i ∉ s
    --> ih : ∀ (x y : W), (∀ j ∈ s, t = σ j → (T j o a) x = -(T j o b) y) → (c t a) (Φ x) = -(c t b) (Φ y)
    --> H : ∀ j ∈ insert i s, t = σ j → (T j o a) x = -(T j o b) y
    --> ⊢ (c t a) ((∑ a, d (σ i) a ∘ₗ Φ ∘ₗ T i o a) x) = -(c t b) ((∑ a, d (σ i) a ∘ₗ Φ ∘ₗ T i o a) y)
    have e (f) := ih (T i o f x) (T i o f y) fun j hj e => by simp [m.com j i (by grind),H j (by simp [hj]) e]
    --> e : ∀ (f : μ), (c t a) (Φ ((T i o f) x)) = -(c t b) (Φ ((T i o f) y))
    simp [k.cd,e,sum_add_distrib]
    --> ⊢ (if t = σ i then Φ ((T i o a) x) else 0) + ∑ x, (d (σ i) x) ((c t b) (Φ ((T i o x) y))) = ∑ x, (d (σ i) x) ((c t b) (Φ ((T i o x) y))) - if t = σ i then Φ ((T i o b) y) else 0
    split_ifs with q
    --> q : t = σ i  ⊢ Φ ((T i o a) x) + … = … - Φ ((T i o b) y)
    · simp [H i (by simp) q]; /-> ⊢ -Φ ((T i o b) y) + … = … -/ abel
    --> q : ¬t = σ i
    --> ⊢ 0 + ∑ x, (d (σ i) x) ((c t b) (Φ ((T i o x) y))) = ∑ x, (d (σ i) x) ((c t b) (Φ ((T i o x) y))) - 0
    · simp
lemma inj (m:MU T) (k:CAR c d) (s x) (p:x∈Pauli T σ s) (H:∀ Φ,Good T c d σ o s Φ → Φ x=0) : x=0 := by
  induction s using Finset.induction generalizing x with
  | empty =>
    --> p : x ∈ Pauli T σ ∅;  H : ∀ (Φ : W →ₗ[ℝ] F), Good T c d σ o ∅ Φ → Φ x = 0
    obtain ⟨v,h,e⟩ := k.vac
    --> v : F;  h : v ≠ 0;  e : ∀ (s : τ) (a : μ), (c s a) v = 0
    rw [← Module.forall_dual_apply_eq_zero_iff ℝ]; intro l
    --> l : Module.Dual ℝ W  ⊢ l x = 0
    simpa [h] using H (l.smulRight v) (.z _ (by simp [e]))
  | insert i s h ih =>
    --> i : ι;  h : i ∉ s;  ih : ∀ x ∈ Pauli T σ s, (∀ (Φ : W →ₗ[ℝ] F), Good T c d σ o s Φ → Φ x = 0) → x = 0
    --> p : x ∈ Pauli T σ (insert i s);  H : ∀ (Φ : W →ₗ[ℝ] F), Good T c d σ o (insert i s) Φ → Φ x = 0
    have R (a) : T i o a x=0 := by
      apply ih
      --> ⊢ (T i o a) x ∈ Pauli T σ s
      · intro j hj l hl n e a b c d
        --> k : CAR c✝ d✝;  ih : ∀ x ∈ Pauli T σ s, (∀ (Φ : W →ₗ[ℝ] F), Good T c✝ d✝ σ o s Φ → Φ x = 0) → x = 0
        --> H : ∀ (Φ : W →ₗ[ℝ] F), Good T c✝ d✝ σ o (insert i s) Φ → Φ x = 0;  j : ι;  hj : j ∈ s;  l : ι
        --> hl : l ∈ s;  n : j ≠ l;  e : σ j = σ l;  b c d : μ
        --> ⊢ (T j c a) ((T l d b) ((T i o a✝) x)) = -(T j c b) ((T l d a) ((T i o a✝) x))
        simp [m.com j i (by grind),m.com l i (by grind),p j (by simp [hj]) l (by simp [hl]) n e a]
      --> ⊢ ∀ (Φ : W →ₗ[ℝ] F), Good T c d σ o s Φ → Φ ((T i o a) x) = 0
      intro Φ g
      --> Φ : W →ₗ[ℝ] F;  g : Good T c d σ o s Φ
      have e (b) := g.anti m k (σ i) a b (T i o b x) (T i o a x) fun j hj e => p j (by simp [hj]) i (by simp) (by grind) e.symm ..
      --> e : ∀ (b : μ), (c (σ i) a) (Φ ((T i o b) x)) = -(c (σ i) b) (Φ ((T i o a) x))
      apply k.pos (σ i)
      --> ⊢ Φ ((T i o a) x) + ∑ a_1, (d (σ i) a_1) ((c (σ i) a_1) (Φ ((T i o a) x))) = 0
      simpa [k.cd,e,sum_add_distrib] using congrArg (c (σ i) a) (H _ (.r s Φ i h g))
    have Q (a) : T i a a x=0 := by simpa [m.mul] using congrArg (T i a o) (R a)
    exact ih x (fun j hj l hl => p j (by simp [hj]) l (by simp [hl])) fun Φ g => by simpa [Q] using H _ (.q s Φ i h g)
lemma pew (m:MU T) {x} (p:x∈Pauli T σ univ) (e f) : ew T e f x∈Pauli T σ univ := by
  have C (i a b x) : T i a b (ew T e f x)=ew T e f (T i a b x)+((if b=e then T i a f x else 0)-if f=a then T i e b x else 0) := by
    rw [← sub_eq_iff_eq_add',ew]; simp only [LinearMap.sum_apply,map_sum,← sum_sub_distrib]
    --> ⊢ ∑ x_1, ((T i a b) ((T x_1 e f) x) - (T x_1 e f) ((T i a b) x)) = (if b = e then (T i a f) x else 0) - if f = a then (T i e b) x else 0
    rw [Fintype.sum_eq_single i fun j h => by simp [m.com j i h],m.mul,m.mul]
  intro i hi j hj n q a b c d
  --> i : ι;  hi : i ∈ univ;  j : ι;  hj : j ∈ univ;  n : i ≠ j;  q : σ i = σ j;  a b c d : μ
  --> ⊢ (T i c a) ((T j d b) ((ew T e f) x)) = -(T i c b) ((T j d a) ((ew T e f) x))
  have P := p i hi j hj n q
  --> P : ∀ (a b c d : μ), (T i c a) ((T j d b) x) = -(T i c b) ((T j d a) x)
  simp only [C,map_add,map_sub,apply_ite (T i _ _),map_zero,P a,P f b,map_neg]
  split_ifs <;> abel
def lin (e:μ → μ → Module.End ℝ W) (A:μ → μ → ℝ) := ∑ a,∑ b,A a b • e a b
def ham (e:μ → μ → Module.End ℝ W) (r:ℝ) (h:μ → μ → ℝ) (A:κ → μ → μ → ℝ) := r • 1+lin e h-∑ j,lin e (fun a b => A j b a)*lin e (A j)
open Polynomial in
lemma main (o:μ) {D:ℕ} {c d : τ → μ → Module.End ℝ (Fin D → ℝ)} (m:MU T) (k:CAR c d) (B:W →ₗ[ℝ] W →ₗ[ℝ] ℝ) (B0:∀ x,0≤B x x)
    (ad:∀ i a b x y,B x (T i a b y)=B (T i b a x) y) (r h) (hs:∀ a b,h a b=h b a) (A:κ → μ → μ → ℝ)
    (H:(LinearMap.toMatrixAlgEquiv' (ham (ef c d) r h A)).PosSemidef) {x} (p:x∈Pauli T σ univ) :
    ∑ j,B (lin (ew T) (A j) x) (lin (ew T) (A j) x) ≤ r*B x x+B x (lin (ew T) h x) := by
  have la (A x y) : B x (lin (ew T) A y)=B (lin (ew T) (fun a b => A b a) x) y := by
    simp [lin,ew,ad]; /-> ⊢ ∑ x_1, ∑ x_2, A x_1 x_2 * ∑ x_3, (B ((T x_3 x_2 x_1) x)) y = ∑ x_1, ∑ x_2, A x_2 x_1 * ∑ c, (B ((T c x_1 x_2) x)) y -/ exact sum_comm
  set K := ham (ef c d) r h A
  let L := ham (ew T) r h A
  obtain ⟨P,hP⟩ : ∃ P:ℝ[X], aeval K (P*P)=K := by
    let M := LinearMap.toMatrixAlgEquiv' K
    have sa : IsSelfAdjoint M := H.1
    use Lagrange.interpolate M.finite_real_spectrum.toFinset id Real.sqrt
    --> ⊢ (aeval K) ((Lagrange.interpolate ⋯.toFinset id) Real.sqrt * (Lagrange.interpolate ⋯.toFinset id) Real.sqrt) = K
    apply LinearMap.toMatrixAlgEquiv'.injective
    --> ⊢ LinearMap.toMatrixAlgEquiv' ((aeval K) …) = LinearMap.toMatrixAlgEquiv' K
    rw [← aeval_algHom_apply]; change aeval M _=M
    --> ⊢ (aeval M) … = M
    rw [← cfc_polynomial _ M sa]; refine (cfc_congr fun y hy => ?_).trans (cfc_id ℝ M sa)
    --> y : ℝ;  hy : y ∈ spectrum ℝ M  ⊢ eval y … = id y
    have := Lagrange.eval_interpolate_at_node (s:=M.finite_real_spectrum.toFinset) Real.sqrt (Set.injOn_id _) (i:=y) (by simpa using hy)
    --> this : eval (id y) ((Lagrange.interpolate ⋯.toFinset id) Real.sqrt) = √y
    simp only [id] at this; simp only [eval_mul,this]
    --> this : eval y ((Lagrange.interpolate ⋯.toFinset id) Real.sqrt) = √y  ⊢ √y * √y = id y
    exact Real.mul_self_sqrt ((Matrix.posSemidef_iff_isHermitian_and_spectrum_nonneg.1 H).2 hy)
  have lp (A x) (p:x∈Pauli T σ univ) : lin (ew T) A x∈Pauli T σ univ := by
    simp only [lin,LinearMap.sum_apply]; /-> ⊢ ∑ x_1, ∑ d, (A x_1 d • ew T x_1 d) x ∈ Pauli T σ univ -/ exact sum_mem fun _ _ => sum_mem fun _ _ => Submodule.smul_mem _ _ (pew m p _ _)
  have Lp (x) (p:x∈Pauli T σ univ) : L x∈Pauli T σ univ := by
    simp only [L,ham,LinearMap.sub_apply,LinearMap.sum_apply]
    --> ⊢ (r • 1 + lin (ew T) h) x - ∑ d, ((lin (ew T) fun a b => A d b a) * lin (ew T) (A d)) x ∈ Pauli T σ univ
    exact sub_mem (add_mem (Submodule.smul_mem _ _ p) (lp _ _ p)) (sum_mem fun _ _ => lp _ _ (lp _ _ p))
  have e : aeval L (P*P) x=L x := by
    rw [← sub_eq_zero]; apply inj (o:=o) m k univ _ (sub_mem (aeval_apply_smul_mem_of_le_comap p _ _ Lp) (Lp x p))
    --> ⊢ ∀ (Φ : W →ₗ[ℝ] Fin D → ℝ), Good T c d σ o univ Φ → Φ (((aeval L) (P * P)) x - L x) = 0
    intro Φ g
    --> Φ : W →ₗ[ℝ] Fin D → ℝ;  g : Good T c d σ o univ Φ
    have t (a b x) : Φ (ew T a b x)=ef c d a b (Φ x) := by rw [← g.tw m k]; /-> ⊢ Φ ((ew T a b) x) = Φ (∑ i, (T i a b) x) -/ simp [ew]
    have t (x) : Φ (L x)=K (Φ x) := by simp [L,K,ham,lin,t]
    have u (n:ℕ) (x) : Φ ((L^n) x)=(K^n) (Φ x) := by induction n <;> simp [pow_succ', *]
    rw [map_sub,t,sub_eq_zero,← hP]; simp only [aeval_eq_sum_range]; /-> ⊢ Φ ((∑ i ∈ range ((P * P).natDegree + 1), (P * P).coeff i • L ^ i) x) = (∑ i ∈ range ((P * P).natDegree + 1), (P * P).coeff i • K ^ i) (Φ x) -/ simp [u]
  have t (x y) : B x (L y)=B (L x) y := by
    have : (fun a b => h b a)=h := by ext; /-> p : x✝² ∈ Pauli T σ univ;  e : ((aeval L) (P * P)) x✝² = L x✝²  ⊢ h x✝ x✝¹ = h x✝¹ x✝ -/ apply hs
    simp [L,ham,la,this]
  have u (n:ℕ) (x y) : B x ((L^n) y)=B ((L^n) x) y := by
    induction n generalizing y with
    --> ⊢ (B x) ((L ^ 0) y) = (B ((L ^ 0) x)) y
    | zero => rfl
    --> ih : ∀ (y : W), (B x) ((L ^ n) y) = (B ((L ^ n) x)) y
    --> ⊢ (B x) ((L ^ (n + 1)) y) = (B ((L ^ (n + 1)) x)) y
    | succ n ih => nth_rw 1 [pow_succ]; /-> ⊢ (B x) ((L ^ n * L) y) = (B ((L ^ (n + 1)) x)) y -/ simp [pow_succ',ih,t]
  have v (y) : B x (aeval L P y)=B (aeval L P x) y := by simp [aeval_eq_sum_range,u]
  have := B0 (aeval L P x)
  --> this : 0 ≤ (B (((aeval L) P) x)) (((aeval L) P) x)
  rw [← v,← Module.End.mul_apply,← map_mul,e] at this
  --> this : 0 ≤ (B x) (L x)
  simpa [L,ham,la] using this
end ED
end
noncomputable section
open MeasureTheory Real Filter Topology Function
variable {E : Type} [NormedAddCommGroup E] [NormedSpace ℝ E] [FiniteDimensional ℝ E] [MeasureSpace E] [BorelSpace E] [(volume : Measure E).IsAddHaarMeasure]
abbrev NF (Y:Space → E → ℝ) := Nice fun p:Space×E => Y p.1 p.2
def CV (u:Space → ℝ) (Y:Space → E → ℝ) (z x) := cv u (fun y => Y y x) z
def IP (Y Z:Space → E → ℝ) := ∫ x,∫ z,Y z x*Z z x
def SD (Y Z:Space → E → ℝ) (k) := ∫ x,Ht (fun z => Y z x) k*Ht (fun z => Z z x) k
variable {Y Z:Space → E → ℝ} {u v w p q:Space → ℝ}
lemma nCV (h:Nice u) (y:NF Y) : NF (CV u Y) := ((h.prod y).comp (fun p:(Space×E)×Space => (p.1.1-p.2,p.2,p.1.2))).ir
lemma nHk (y:NF Y) (k) : Nice fun x => Ht (fun z => Y z x) k := (y.lmul (bcas (fun _ => k) Prod.fst)).il
lemma nSD (h:Nice p) (y:NF Y) (z:NF Z) : Nice fun t:Space×E => p t.1*(Ht (fun z => Y z t.2) t.1*Ht (fun z => Z z t.2) t.1) := by
  have A {f:Space×E → ℝ} (h:Nice f) := (((h.prod z).comp (fun p:(Space×E)×Space => (p.1,p.2,p.1.2))).lmul (bcas (fun p => p.1.1) Prod.snd)).ir
  --> A : ∀ {f : Space × E → ℝ}, Nice f → Nice fun x => ∫ (y : Space), cas (x, y).1.1 (x, y).2 * (f ((x, y).1, (x, y).2, (x, y).1.2).1 * Z ((x, y).1, (x, y).2, (x, y).1.2).2.1 ((x, y).1, (x, y).2, (x, y).1.2).2.2)
  have B := A (((h.prod y).comp (fun p:(Space×E)×Space => (p.1.1,p.2,p.1.2))).lmul (bcas (fun p => p.1.1) Prod.snd)).ir
  convert B using 2 with t
  --> t : Space × E  ⊢ (long)
  simp only [mul_left_comm (cas _ _),integral_const_mul,Ht,mul_assoc]
lemma nSD' (h:Nice p) (y:NF Y) (z:NF Z) : Nice fun k => p k*SD Y Z k := by
  simpa only [integral_const_mul,SD] using (nSD h y z).ir
lemma FT.spec (h:FT u p) (y:NF Y) (z:NF Z) : IP (CV u Y) Z=∫ k,p k*SD Y Z k := by
  simp only [SD,← integral_const_mul]; rw [Nice.swap (nSD h.m y z)]; ic x
  --> x : E
  --> ⊢ ∫ (z : Space), CV u Y z x * Z z x = ∫ (x_1 : Space), p x_1 * (Ht (fun z => Y z x) x_1 * Ht (fun z => Z z x) x_1)
  exact (h.par (y.fl x) (z.fl x)).symm
lemma SDc (Y Z:Space → E → ℝ) (k) : SD Y Z k=SD Z Y k := by ic x; /-> x : E  ⊢ Ht (fun z => Y z x) k * Ht (fun z => Z z x) k = Ht (fun z => Z z x) k * Ht (fun z => Y z x) k -/ ring
lemma IPc (Y Z:Space → E → ℝ) : IP Y Z=IP Z Y := by ic x; ic z; /-> x : E;  z : Space  ⊢ Y z x * Z z x = Z z x * Y z x -/ ring
lemma FT.sdl (h:FT u p) (y:NF Y) (k) : SD (CV u Y) Z k=p k*SD Y Z k := by
  simp only [SD,← integral_const_mul]; ic x; rw [← mul_assoc,← h.hcv (y.fl x)]; /-> x : E  ⊢ Ht (fun z => CV u Y z x) k * Ht (fun z => Z z x) k = Ht (cv u fun x_1 => Y (x_1, x).1 (x_1, x).2) k * Ht (fun z => Z z x) k -/ rfl
lemma FT.sdr (h:FT u p) (y:NF Y) (k) : SD Z (CV u Y) k=p k*SD Z Y k := by rw [SDc,h.sdl y,SDc]
lemma IPs (y:NF Y) (z:NF Z) : IP Y Z=∫ z,∫ x,Y z x*Z z x := (Nice.swap (y.mul z.bd)).symm
lemma IP2 (h:Nice u) (y:NF Y) (z:NF Z) : IP (CV u Y) Z=∫ z,∫ y,u (z-y)*∫ x,Y y x*Z z x := by
  rw [IPs (nCV h y) z]; ic t
  --> t : Space  ⊢ ∫ (x : E), CV u Y t x * Z t x = ∫ (y : Space), u (t - y) * ∫ (x : E), Y y x * Z t x
  simp only [CV,cv,← integral_const_mul,← integral_mul_const,mul_assoc]
  --> ⊢ ∫ (x : E) (a : Space), u (t - a) * (Y a x * Z t x) = ∫ (y : Space) (a : E), u (t - y) * (Y y a * Z t a)
  exact (Nice.swap ((y.mul (z.bd.comp fun p:Space×E => (t,p.2))).lmul (h.bd.comp fun p:Space×E => t-p.1))).symm
lemma nIP2 (h:Nice u) (y:NF Y) (z:NF Z) : Nice fun p:Space×Space => u (p.1-p.2)*∫ x,Y p.2 x*Z p.1 x :=
  ((y.prod z).comp (fun p:(Space×Space)×E => ((p.1.2,p.2),p.1.1,p.2))).ir.lmul (h.bd.comp _)
lemma iilin {ι:Type} [Fintype ι] (c:ι → ℝ) {f:ι → E → Space → ℝ} (h:∀ i,Nice fun p:E×Space => f i p.1 p.2) : ∫ x,∫ z,∑ i,c i*f i x z=∑ i,c i*∫ x,∫ z,f i x z := by
  rw [← ilin _ fun i => (h i).ir]; ic x; /-> x : E  ⊢ ∫ (z : Space), ∑ i, c i * f i x z = ∑ i, c i * ∫ (y : Space), f i x y -/ exact ilin _ fun i => (h i).fr x
lemma IPlin {ι:Type} [Fintype ι] (c:ι → ℝ) {Z:ι → Space → E → ℝ} (y:NF Y) (h:∀ i,NF (Z i)) : IP Y (fun z x => ∑ i,c i*Z i z x)=∑ i,c i*IP Y (Z i) := by
  simp only [IP,Finset.mul_sum,mul_left_comm (Y _ _)]; /-> ⊢ ∫ (x : E) (z : Space), ∑ x_1, c x_1 * (Y z x * Z x_1 z x) = ∑ i, c i * ∫ (x : E) (z : Space), Y z x * Z i z x -/ exact iilin _ fun i => (y.mul (h i).bd).sw
lemma posK {ι:Type} [Fintype ι] {Y:ι → Space → E → ℝ} (y:∀ i,NF (Y i)) {u p:ι → ι → Space → ℝ} (h:∀ i j,FT (u i j) (p i j))
    (H:∀ k (v:ι → ℝ),0≤∑ i,∑ j,v i*p i j k*v j) : 0≤∑ i,∑ j,IP (CV (u i j) (Y i)) (Y j) := by
  simp only [(h _ _).spec (y _) (y _)]; rw [← Fintype.sum_prod_type',← isum fun i:ι×ι => nSD' (h _ _).m (y _) (y _)]
  --> ⊢ 0 ≤ ∫ (x : Space), ∑ i, p i.1 i.2 x * SD (Y i.1) (Y i.2) x
  refine integral_nonneg fun k => ?_
  --> k : Space  ⊢ 0 k ≤ ∑ i, p i.1 i.2 k * SD (Y i.1) (Y i.2) k
  simp only [SD]; rw [← ilin _ fun i:ι×ι => (nHk (y _) k).mul (nHk (y _) k).bd]
  --> ⊢ 0 k ≤ ∫ (x : E), ∑ i, p i.1 i.2 k * (Ht (fun z => Y i.1 z x) k * Ht (fun z => Y i.2 z x) k)
  refine integral_nonneg fun x => (H k fun i => Ht (fun z => Y i z x) k).trans_eq ?_
  --> x : E  ⊢ ∑ i, ∑ j, Ht (fun z => Y i z x) k * p i j k * Ht (fun z => Y j z x) k = …
  rw [Fintype.sum_prod_type]; sc i; sc j; /-> i : ι;  x✝¹ : i ∈ Finset.univ;  j : ι;  x✝ : j ∈ Finset.univ  ⊢ … = p i j k * (Ht (fun z => Y i z x) k * Ht (fun z => Y j z x) k) -/ ring
lemma IPy {a} (h:0<a) (y:NF Y) : IP (CV (G a) Y) Y≤IP Y Y :=
  integral_mono ((nCV (nG h) y).mul y.bd).il.int (y.mul y.bd).il.int fun x => young h (y.fl x)

abbrev Cf (n:ℕ) := Fin n → Space
instance haarCf (n:ℕ) : (volume : Measure (Cf n)).IsAddHaarMeasure := Measure.pi.isAddHaarMeasure _
variable {n:ℕ} {ψ χ:Cf (n+1) → ℝ}
def sl (i:Fin (n+1)) (ψ:Cf (n+1) → ℝ) (y:Space) (r:Cf n) := ψ (i.insertNth y r)
lemma nsl (i) (h:Nice ψ) : NF (sl i ψ) :=
  h.comp (fun p:Space×Cf n => i.insertNth p.1 p.2) (fun x h => by rw [Fin.insertNth_eq_iff] at h; exact Prod.ext h.1 h.2) (fun x y => by simp [Fin.insertNth_add])
lemma isl (i) (h:Nice ψ) : ∫ x,ψ x=∫ r,∫ y,sl i ψ y r := by
  rw [← (volume_preserving_piFinSuccAbove (fun _ => Space) i).symm.integral_comp']
  --> ⊢ ∫ (x : Space × (Fin n → Space)), ψ ((MeasurableEquiv.piFinSuccAbove (fun x => Space) i).symm x) ∂volume = …
  exact integral_prod_symm _ (nsl i h).int
lemma nupd (i) (k:Nice u) (h:Nice ψ) : Nice fun p:Cf (n+1)×Space => u (p.1 i)*ψ (update p.1 i p.2) :=
  (k.prod h).comp (fun p:Cf (n+1)×Space => (p.1 i,update p.1 i p.2)) (by
    --> ⊢ ∀ (x : Cf (n + 1) × Space), (x.1 i, update x.1 i x.2) = 0 → x = 0
    rintro ⟨x,y⟩; simp [funext_iff,update_apply]; intro a b; exact ⟨fun j => by have := b j; split_ifs at this with e; exacts [e ▸ a,this],by simpa using b i⟩) (by simp [update_add])
def TT (i:Fin (n+1)) (u v:Space → ℝ) (ψ:Cf (n+1) → ℝ) (x:Cf (n+1)) := u (x i)*∫ y,v y*ψ (update x i y)
lemma nT (i) (a:Nice u) (b:Nice v) (h:Nice ψ) : Nice (TT i u v ψ) := by
  unfold TT; /-> ⊢ Nice fun x => u (x i) * ∫ (y : Space), v y * ψ (update x i y) -/ simpa only [mul_left_comm (v _),integral_const_mul] using ((nupd i a h).lmul (b.bd.comp Prod.snd)).ir
lemma nTz (i) (a:Nice u) (b:Nice v) (h:Nice ψ) : NF fun z => TT i (fun y => u (y-z)) (fun y => v (y-z)) ψ := by
  have := ((a.prod (b.prod h)).comp (fun p:(Space×Cf (n+1))×Space => (p.1.2 i-p.1.1,p.2-p.1.1,update p.1.2 i p.2)) (by
    --> ⊢ ∀ (x : (Space × Cf (n + 1)) × Space), (x.1.2 i - x.1.1, x.2 - x.1.1, update x.1.2 i x.2) = 0 → x = 0
    rintro ⟨⟨z,x⟩,y⟩; simp [sub_eq_zero,funext_iff,update_apply]; intro a b c
    --> y z : Space;  x : Cf (n + 1);  a : x i = z;  b : y = z
    --> c : ∀ (x_1 : Fin (n + 1)), (if x_1 = i then y else x x_1) = 0
    --> ⊢ (z = 0 ∧ ∀ (x_1 : Fin (n + 1)), x x_1 = 0) ∧ y = 0
    have t : y=0 := by simpa using c i
    subst b t; exact ⟨⟨rfl,fun j => by have := c j; split_ifs at this with e; exacts [e ▸ a,this]⟩,rfl⟩) (by simp [update_add,add_sub_add_comm])).ir
  --> this : Nice fun x => ∫ (y : Space), u ((x, y).1.2 i - (x, y).1.1, (x, y).2 - (x, y).1.1, update (x, y).1.2 i (x, y).2).1 * (v ((x, y).1.2 i - (x, y).1.1, (x, y).2 - (x, y).1.1, update (x, y).1.2 i (x, y).2).2.1 * ψ ((x, y).1.2 i - (x, y).1.1, (x, y).2 - (x, y).1.1, update (x, y).1.2 i (x, y).2).2.2)
  simpa only [integral_const_mul,NF,TT] using this
lemma Tip (i) (a:Nice u) (b:Nice v) (h:Nice ψ) (k:Nice χ) : ∫ x,χ x*TT i u v ψ x=∫ r,(∫ y,u y*sl i χ y r)*∫ y,v y*sl i ψ y r := by
  rw [isl i (k.mul (nT i a b h).bd)]; ic r; rw [← integral_mul_const]; ic y; simp [sl,TT]; /-> r : Cf n;  y : Space  ⊢ χ (i.insertNth y r) * (u y * ∫ (y : Space), v y * ψ (i.insertNth y r)) = u y * χ (i.insertNth y r) * ∫ (y : Space), v y * ψ (i.insertNth y r) -/ ring
lemma Tad (i) (a:Nice u) (b:Nice v) (h:Nice ψ) (k:Nice χ) : ∫ x,χ x*TT i u v ψ x=∫ x,TT i v u χ x*ψ x := by
  simp only [mul_comm _ (ψ _)]; rw [Tip i a b h k,Tip i b a k h]; ic r; /-> r : Cf n  ⊢ (∫ (y : Space), u y * sl i χ y r) * ∫ (y : Space), v y * sl i ψ y r = (∫ (y : Space), v y * sl i ψ y r) * ∫ (y : Space), u y * sl i χ y r -/ ring
lemma Tmul (i x) : TT i u v (TT i p q ψ) x=(∫ y,v y*p y)*TT i u q ψ x := by
  simp [TT,← mul_assoc,integral_mul_const]; left; /-> ⊢ u (x i) * ∫ (a : Space), v a * p a = (∫ (y : Space), v y * p y) * u (x i) -/ ring
lemma T2 {i j} (e:i≠j) (x) : TT i u v (TT j p q ψ) x=u (x i)*p (x j)*∫ y,∫ z,v y*q z*ψ (update (update x i y) j z) := by
  simp only [TT,update_of_ne e.symm,← integral_const_mul]; ic y; ic z; /-> y z : Space  ⊢ u (x i) * (v y * (p (x j) * (q z * ψ (update (update x i y) j z)))) = u (x i) * p (x j) * (v y * q z * ψ (update (update x i y) j z)) -/ ring
lemma Tcom {i j} (e:i≠j) (b:Nice v) (c:Nice q) (h:Nice ψ) : TT i u v (TT j p q ψ)=TT j p q (TT i u v ψ) := by
  ext x; rw [T2 e,T2 e.symm,mul_comm (u _),Nice.swap ((b.prod c).mul (h.bd.comp _))]; congr 1; ic y; ic z; rw [update_comm e]; /-> x : Cf (n + 1);  y z : Space  ⊢ v z * q y * ψ (update (update x j y) i z) = q y * v z * ψ (update (update x j y) i z) -/ ring
lemma Tpau {i j} (e:i≠j) (b:Nice v) (c:Nice q) (h:Nice ψ) (s:∀ x,ψ (x∘Equiv.swap i j)= -ψ x) (x) : TT i u v (TT j p q ψ) x= -TT i u q (TT j p v ψ) x := by
  rw [Tcom e b c h,T2 e,T2 e.symm,mul_comm (u _),← mul_neg]; congr 1; simp only [← integral_neg]; ic y; ic z
  --> y z : Space
  --> ⊢ q y * v z * ψ (update (update x j y) i z) = -(q y * v z * ψ (update (update x i y) j z))
  rw [← mul_neg,← s]; congr 2; funext k; simp [update_apply,Equiv.swap_apply_def]; /-> k : Fin (n + 1)  ⊢ (if k = i then z else if k = j then y else x k) = if ¬k = i → (if k = j then i else k) = j then z else if (if k = i then j else if k = j then i else k) = i then y else x (if k = i then j else if k = j then i else k) -/ grind
def WS (n:ℕ) : Submodule ℝ (Cf (n+1) → ℝ) where
  carrier := {f | Nice f}
  zero_mem' := Nice.zero
  add_mem' := Nice.add
  smul_mem' c _ h := Nice.smul h c
lemma wn (x:WS n) : Nice x.1 := x.2
def BW : WS n →ₗ[ℝ] WS n →ₗ[ℝ] ℝ := LinearMap.mk₂ ℝ (fun f g => ∫ x,f.1 x*g.1 x)
  (fun a b c => by simpa [add_mul] using integral_add ((wn a).mul (wn c).bd).int ((wn b).mul (wn c).bd).int)
  (fun a b c => by simp [mul_assoc,integral_const_mul])
  (fun a b c => by simpa [mul_add] using integral_add ((wn a).mul (wn b).bd).int ((wn a).mul (wn c).bd).int)
  (fun a b c => by simp [mul_left_comm _ a,integral_const_mul])
lemma BWe (f g:WS n) : BW f g=∫ x,f.1 x*g.1 x := rfl
lemma BWc (f g:WS n) : BW f g=BW g f := by simp only [BWe,mul_comm]
def TL (i:Fin (n+1)) (a:Nice u) (b:Nice v) : Module.End ℝ (WS n) where
  toFun f := ⟨TT i u v f.1,nT i a b f.2⟩
  map_add' f g := by
    --> ⊢ ⟨TT i u v ↑(f + g), ⋯⟩ = ⟨TT i u v ↑f, ⋯⟩ + ⟨TT i u v ↑g, ⋯⟩
    ext x; simp [TT,mul_add]; /-> x : Cf (n + 1)  ⊢ u (x i) * ∫ (y : Space), v y * ↑f (update x i y) + v y * ↑g (update x i y) = (u (x i) * ∫ (y : Space), v y * ↑f (update x i y)) + u (x i) * ∫ (y : Space), v y * ↑g (update x i y) -/ rw [integral_add (b.mul ((wn f).bd.comp _)).int (b.mul ((wn g).bd.comp _)).int,mul_add]
  map_smul' c f := by ext x; /-> x : Cf (n + 1)  ⊢ ↑⟨TT i u v ↑(c • f), ⋯⟩ x = ↑((RingHom.id ℝ) c • ⟨TT i u v ↑f, ⋯⟩) x -/ simp [TT,mul_left_comm _ c,integral_const_mul]
variable {μ:Type} [Fintype μ] [DecidableEq μ] {f fh:μ → Space → ℝ} (hf:∀ a,FT (f a) (fh a))
def TZ (z:Space) (i:Fin (n+1)) (a b:μ) := TL i ((hf a).n.sh z) ((hf b).n.sh z)
lemma TZad (z) (i:Fin (n+1)) (a b x y) : BW x (TZ hf z i a b y)=BW (TZ hf z i b a x) y := Tad i ((hf a).n.sh z) ((hf b).n.sh z) y.2 x.2
lemma TZcom (z z') (i j:Fin (n+1)) (e:i≠j) (a b c d x) : TZ hf z i a b (TZ hf z' j c d x)=TZ hf z' j c d (TZ hf z i a b x) := Subtype.ext (Tcom (u:=fun y => f a (y-z)) (p:=fun y => f c (y-z')) e ((hf b).n.sh z) ((hf d).n.sh z') x.2)
lemma TZmul (z z') (i:Fin (n+1)) (a b c d x) : TZ hf z i a b (TZ hf z' i c d x)=(∫ y,f b (y-z)*f c (y-z')) • TL i ((hf a).n.sh z) ((hf d).n.sh z') x := Subtype.ext (funext (Tmul (u:=fun y => f a (y-z)) (v:=fun y => f b (y-z)) (p:=fun y => f c (y-z')) (q:=fun y => f d (y-z')) (ψ:=x.1) i))
lemma TZmu (o:∀ a b,∫ y,f a y*f b y=if a=b then 1 else 0) (z) : ED.MU (TZ (n:=n) hf z) := by
  refine ⟨fun i a b c d x => ?_,TZcom hf z z⟩
  --> i : Fin (n + 1);  a b c d : μ;  x : ↥(WS n)
  --> ⊢ (TZ hf z i a b) ((TZ hf z i c d) x) = if b = c then (TZ hf z i a d) x else 0
  rw [TZmul,integral_sub_right_eq_self (fun y => f b y*f c y),o]; /-> ⊢ (if b = c then 1 else 0) • (TL i ⋯ ⋯) x = if b = c then (TZ hf z i a d) x else 0 -/ simp [TZ]
def OO (A:μ → μ → ℝ) (z) (i:Fin (n+1)) := ∑ a:μ×μ,A a.1 a.2 • TZ hf z i a.1 a.2
def YW (A:μ → μ → ℝ) (ψ:WS n) (z) := ∑ i,OO hf A z i ψ
def YY (A:μ → μ → ℝ) (ψ:WS n) (z) := (YW hf A ψ z).1
lemma YWe (A) (ψ:WS n) (z) : ED.lin (ED.ew (TZ hf z)) A ψ=YW hf A ψ z := by
  simp [ED.lin,ED.ew,YW,OO,Finset.smul_sum]; /-> ⊢ ∑ x, ∑ x_1, ∑ x_2, A x x_1 • (TZ hf z x_2 x x_1) ψ = ∑ i, ∑ x, A x.1 x.2 • (TZ hf z i x.1 x.2) ψ -/ rw [← Fintype.sum_prod_type',Finset.sum_comm]
lemma nYY (A) (ψ:WS n) : NF (YY hf A ψ) := by
  simp [NF,YY,YW,OO]; /-> ⊢ Nice fun p => ∑ x, ∑ x_1, A x_1.1 x_1.2 * ↑((TZ hf p.1 x x_1.1 x_1.2) ψ) p.2 -/ exact .sum fun i => .sum fun a => (nTz i (hf _).n (hf _).n ψ.2).smul _
lemma OOad {A} (s:ℝ) (h:∀ a b,A a b=s*A b a) (z) (i:Fin (n+1)) (x y) : BW x (OO hf A z i y)=s*BW (OO hf A z i x) y := by
  simp [OO,TZad,Fintype.sum_prod_type,Finset.mul_sum]; rw [Finset.sum_comm]; sc a; sc b; /-> a : μ;  x✝¹ : a ∈ Finset.univ;  b : μ;  x✝ : b ∈ Finset.univ  ⊢ A b a * (BW ((TZ hf z i a b) x)) y = s * (A a b * (BW ((TZ hf z i a b) x)) y) -/ rw [h,mul_assoc]
lemma OOz {A} (h:∀ a b,A a b= -1*A b a) (z) (i:Fin (n+1)) (L:WS n → WS n) (x) (s:∀ y,BW (L x) y=BW x (L y)) (c:L (OO hf A z i x)=OO hf A z i (L x)) : BW (L x) (OO hf A z i x)=0 := by
  have := s (OO hf A z i x); rw [c,OOad hf _ h z i x,BWc _ (L x)] at this; /-> this : (BW (L x)) ((OO hf A z i) x) = -1 * (BW (L x)) ((OO hf A z i) x) -/ linarith
def occ (ψ:WS n) (k) := ∑ i,SD (sl i ψ.1) (sl i ψ.1) k
def OB (ψ:WS n) (p:Space → ℝ) := ∫ k,p k*occ ψ k
lemma nOB (ψ:WS n) (h:Nice p) : Nice fun k => p k*occ ψ k := by
  simp only [occ,Finset.mul_sum]; /-> ⊢ Nice fun k => ∑ i, p k * SD (sl i ↑ψ) (sl i ↑ψ) k -/ exact .sum fun i => nSD' h (nsl i ψ.2) (nsl i ψ.2)
lemma OBe (ψ:WS n) (h:Nice p) : OB ψ p=∑ i,∫ k,p k*SD (sl i ψ.1) (sl i ψ.1) k := by
  simp only [OB,occ,Finset.mul_sum]; /-> ⊢ ∫ (k : Space), ∑ i, p k * SD (sl i ↑ψ) (sl i ↑ψ) k = ∑ i, ∫ (k : Space), p k * SD (sl i ↑ψ) (sl i ↑ψ) k -/ exact isum fun i => nSD' h (nsl i ψ.2) (nsl i ψ.2)
lemma OBlin {ι:Type} [Fintype ι] (ψ:WS n) (c:ι → ℝ) {p:ι → Space → ℝ} (h:∀ i,Nice (p i)) : OB ψ (fun k => ∑ i,c i*p i k)=∑ i,c i*OB ψ (p i) := by
  simp only [OB,Finset.sum_mul,mul_assoc]; /-> ⊢ ∫ (k : Space), ∑ x, c x * (p x k * occ ψ k) = ∑ i, c i * ∫ (k : Space), p i k * occ ψ k -/ exact ilin _ fun i => nOB ψ (h i)
def Is (ψ:WS n) (r:ℝ) (p:Space → ℝ) := Nice p ∧ r=OB ψ p
lemma Is.lin {ι:Type} [Fintype ι] {ψ:WS n} (c:ι → ℝ) {r:ι → ℝ} {p:ι → Space → ℝ} (h:∀ i,Is ψ (r i) (p i)) : Is ψ (∑ i,c i*r i) (fun k => ∑ i,c i*p i k) :=
  ⟨.sum fun i => (h i).1.smul _,by rw [OBlin ψ c fun i => (h i).1]; /-> ⊢ ∑ i, c i * r i = ∑ i, c i * OB ψ (p i) -/ simp only [(h _).2]⟩
lemma Is.add {ψ:WS n} {r s} (h:Is ψ r p) (k:Is ψ s q) : Is ψ (r+s) (fun k => p k+q k) :=
  ⟨h.1.add k.1,by simp only [h.2,k.2,OB,add_mul,integral_add (nOB ψ h.1).int (nOB ψ k.1).int]⟩
lemma Is.eq {ψ:WS n} {r s} (h:Is ψ r p) (e:s=r) : Is ψ s p := e ▸ h
lemma TLip (a:FT u p) (b:FT v q) (i) (ψ:WS n) (y z) : BW ψ (TL i (a.n.sh y) (b.n.sh z) ψ)=∫ r,CV u (sl i ψ.1) y r*CV v (sl i ψ.1) z r := by
  refine (Tip i (a.n.sh y) (b.n.sh z) ψ.2 ψ.2).trans ?_; /-> ⊢ ∫ (r : Cf n), (∫ (y_1 : Space), u (y_1 - y) * sl i (↑ψ) y_1 r) * ∫ (y : Space), v (y - z) * sl i (↑ψ) y r = … -/ simp only [CV,cv,a.s y,b.s z]
lemma Is3 {r} (a:FT u p) (b:FT v q) (c:FT w r) (ψ:WS n) : Is ψ (∑ i,IP (CV w (CV u (sl i ψ.1))) (CV v (sl i ψ.1))) fun k => r k*(p k*q k) := by
  have h := c.m.mul (a.m.mul b.m.bd).bd
  --> h : Nice fun x => r x * (p x * q x)
  refine ⟨h,?_⟩; rw [OBe ψ h]; sc i
  --> i : Fin (n + 1);  x✝ : i ∈ Finset.univ
  --> ⊢ IP (CV w (CV u (sl i ↑ψ))) (CV v (sl i ↑ψ)) = ∫ (k : Space), r k * (p k * q k) * SD (sl i ↑ψ) (sl i ↑ψ) k
  have s := nsl i (wn ψ)
  --> s : NF (sl i ↑ψ)
  rw [c.spec (nCV a.n s) (nCV b.n s)]; /-> ⊢ ∫ (k : Space), r k * SD (CV u (sl i ↑ψ)) (CV v (sl i ↑ψ)) k = … -/ simp only [a.sdl s,b.sdr s,mul_assoc]
lemma Is2 {ι:Type} [Fintype ι] (c:ι → ℝ) {u v p q:ι → Space → ℝ} (a:∀ j,FT (u j) (p j)) (b:∀ j,FT (v j) (q j)) (ψ:WS n) :
    Is ψ (∫ z,∑ i,∑ j,c j*∫ r,CV (u j) (sl i ψ.1) z r*CV (v j) (sl i ψ.1) z r) fun k => ∑ j,c j*(p j k*q j k) := by
  refine (Is.lin c fun j => ⟨(a j).m.mul (b j).m.bd,rfl⟩).eq ?_
  --> ⊢ ∫ (z : Space), … = ∑ i, c i * OB ψ fun x => p i x * q i x
  have s (i) := nsl i (wn ψ)
  --> s : ∀ (i : Fin (n + 1)), NF (sl i ↑ψ)
  have N (i j) := ((nCV (a j).n (s i)).mul (nCV (b j).n (s i)).bd).ir
  --> N : ∀ (i : Fin (n + 1)) (j : ι), Nice fun x => ∫ (y : Cf n), CV (u j) (sl i ↑ψ) (x, y).1 (x, y).2 * CV (v j) (sl i ↑ψ) (x, y).1 (x, y).2
  simp only [Finset.sum_comm (γ:=Fin (n+1)),← Finset.mul_sum]
  --> ⊢ ∫ (z : Space), ∑ x, c x * ∑ i, ∫ (r : Cf n), CV (u x) (sl i ↑ψ) z r * CV (v x) (sl i ↑ψ) z r = …
  rw [ilin _ fun j => .sum fun i => N i j]; sc j; congr 1
  --> j : ι;  x✝ : j ∈ Finset.univ
  --> ⊢ ∫ (x : Space), ∑ i, ∫ (y : Cf n), CV (u j) (sl i ↑ψ) x y * CV (v j) (sl i ↑ψ) x y = OB ψ fun x => p j x * q j x
  rw [isum fun i => N i j,OBe ψ ((a j).m.mul (b j).m.bd)]; sc i
  --> i : Fin (n + 1);  x✝ : i ∈ Finset.univ
  --> ⊢ ∫ (x : Space) (y : Cf n), … = ∫ (k : Space), p j k * q j k * SD (sl i ↑ψ) (sl i ↑ψ) k
  rw [← IPs (nCV (a j).n (s i)) (nCV (b j).n (s i)),(a j).spec (s i) (nCV (b j).n (s i))]; /-> ⊢ ∫ (k : Space), p j k * SD (sl i ↑ψ) (CV (v j) (sl i ↑ψ)) k = … -/ simp only [(b j).sdr (s i),mul_assoc]
lemma Hterm (A) (ψ:WS n) : Is ψ (∫ z,BW ψ (YW hf A ψ z)) fun k => ∑ a:μ×μ,A a.1 a.2*(fh a.1 k*fh a.2 k) := by
  refine (Is2 _ (fun a:μ×μ => hf a.1) (fun a => hf a.2) ψ).eq ?_
  --> ⊢ ∫ (z : Space), (BW ψ) (YW hf A ψ z) = ∫ (z : Space), ∑ i, ∑ j, A j.1 j.2 * ∫ (r : Cf n), CV (f j.1) (sl i ↑ψ) z r * CV (f j.2) (sl i ↑ψ) z r
  ic z; /-> z : Space  ⊢ (BW ψ) (YW hf A ψ z) = ∑ i, ∑ j, A j.1 j.2 * ∫ (r : Cf n), CV (f j.1) (sl i ↑ψ) z r * CV (f j.2) (sl i ↑ψ) z r -/ simp [YW,OO,TZ,TLip (hf _) (hf _)]
lemma XOterm {X A} (hX:∀ a b,X a b=1*X b a) (hA:∀ a b,A a b= -1*A b a) (ψ:WS n) (hu:Nice u) {S P:μ → μ → Space → ℝ}
    (hS:∀ a c y z,∫ x,f a (x-y)*f c (x-z)=S a c (z-y)) (hP:∀ a c,FT (fun z => u z*S a c z) (P a c)) :
    Is ψ (IP (CV u (YY hf X ψ)) (YY hf A ψ)) fun k => ∑ a:(μ×μ)×μ×μ,(A a.1.1 a.1.2*X a.2.1 a.2.2)*(P a.2.1 a.1.1 k*(fh a.2.2 k*fh a.1.2 k)) := by
  refine (Is.lin _ fun a:(μ×μ)×μ×μ => Is3 (hf a.2.2) (hf a.1.2) (hP a.2.1 a.1.1) ψ).eq ?_
  --> ⊢ IP (CV u (YY hf X ψ)) (YY hf A ψ) = ∑ i, A i.1.1 i.1.2 * X i.2.1 i.2.2 * ∑ i_1, IP (CV (fun z => u z * S i.2.1 i.1.1 z) (CV (f i.2.2) (sl i_1 ↑ψ))) (CV (f i.1.2) (sl i_1 ↑ψ))
  have s (a i) := nCV (hf a).n (nsl i (wn ψ))
  --> s : ∀ (a : μ) (i : Fin (n + 1)), NF (CV (f a) (sl i ↑ψ))
  simp only [IP2 hu (nYY ..) (nYY ..),IP2 (hP _ _).n (s ..) (s ..),Finset.mul_sum]
  --> ⊢ ∫ (z : Space) (y : Space), u (z - y) * ∫ (x : Cf (n + 1)), YY hf X ψ y x * YY hf A ψ z x = ∑ x, ∑ i, A x.1.1 x.1.2 * X x.2.1 x.2.2 * ∫ (z : Space) (y : Space), u (z - y) * S x.2.1 x.1.1 (z - y) * ∫ (x_1 : Cf n), CV (f x.2.2) (sl i ↑ψ) y x_1 * CV (f x.1.2) (sl i ↑ψ) z x_1
  rw [← Fintype.sum_prod_type',← iilin _ fun a:((μ×μ)×μ×μ)×Fin (n+1) => nIP2 (hP a.1.2.1 a.1.1.1).n (s a.1.2.2 a.2) (s a.1.1.2 a.2)]
  --> ⊢ … = ∫ (x : Space) (z : Space), ∑ i, A i.1.1.1 i.1.1.2 * X i.1.2.1 i.1.2.2 * (u (x - z) * S i.1.2.1 i.1.1.1 (x - z) * ∫ (x_1 : Cf n), CV (f i.1.2.2) (sl i.2 ↑ψ) z x_1 * CV (f i.1.1.2) (sl i.2 ↑ψ) x x_1)
  ic z; ic y; change _*BW (YW hf X ψ y) (YW hf A ψ z)=_
  --> z y : Space
  --> ⊢ u (z - y) * (BW (YW hf X ψ y)) (YW hf A ψ z) = ∑ i, … * (u (z - y) * S i.1.2.1 i.1.1.1 (z - y) * ∫ (x : Cf n), CV (f i.1.2.2) (sl i.2 ↑ψ) y x * CV (f i.1.1.2) (sl i.2 ↑ψ) z x)
  rw [Fintype.sum_prod_type_right]; simp only [YW,map_sum,LinearMap.sum_apply]; rw [Finset.mul_sum]; sc i
  --> i : Fin (n + 1);  x✝ : i ∈ Finset.univ
  --> ⊢ u (z - y) * ∑ d, (BW ((OO hf X y d) ψ)) ((OO hf A z i) ψ) = ∑ x, A x.1.1 x.1.2 * X x.2.1 x.2.2 * (u (z - y) * S x.2.1 x.1.1 (z - y) * ∫ (x_1 : Cf n), CV (f x.2.2) (sl i ↑ψ) y x_1 * CV (f x.1.2) (sl i ↑ψ) z x_1)
  rw [Fintype.sum_eq_single i]
  --> ⊢ u (z - y) * (BW ((OO hf X y i) ψ)) ((OO hf A z i) ψ) = …
  · rw [Fintype.sum_prod_type]; simp only [OO,map_sum,LinearMap.sum_apply,LinearMap.smul_apply,map_smul,smul_eq_mul,Finset.mul_sum]
    --> ⊢ ∑ x, ∑ i_1, u (z - y) * (A x.1 x.2 * (X i_1.1 i_1.2 * (BW ((TZ hf y i i_1.1 i_1.2) ψ)) ((TZ hf z i x.1 x.2) ψ))) = ∑ x, ∑ x_1, A x.1 x.2 * X x_1.1 x_1.2 * (u (z - y) * S x_1.1 x.1 (z - y) * ∫ (x_2 : Cf n), CV (f x_1.2) (sl i ↑ψ) y x_2 * CV (f x.2) (sl i ↑ψ) z x_2)
    sc a; sc b; rw [← TZad,TZmul,map_smul,hS,TLip (hf _) (hf _),smul_eq_mul]; /-> a : μ × μ;  x✝¹ : a ∈ Finset.univ;  b : μ × μ;  x✝ : b ∈ Finset.univ  ⊢ u (z - y) * (A a.1 a.2 * (X b.1 b.2 * (S b.1 a.1 (z - y) * ∫ (r : Cf n), CV (f b.2) (sl i ↑ψ) y r * CV (f a.2) (sl i ↑ψ) z r))) = A a.1 a.2 * X b.1 b.2 * (u (z - y) * S b.1 a.1 (z - y) * ∫ (x : Cf n), CV (f b.2) (sl i ↑ψ) y x * CV (f a.2) (sl i ↑ψ) z x) -/ ring
  --> ⊢ ∀ (x : Fin (n + 1)), x ≠ i → (BW ((OO hf X y x) ψ)) ((OO hf A z i) ψ) = 0
  · intro j e; apply OOz hf hA
    --> j : Fin (n + 1);  e : j ≠ i
    --> ⊢ ∀ (y_1 : ↥(WS n)), (BW ((OO hf X y j) ψ)) y_1 = (BW ψ) ((OO hf X y j) y_1)
    · intro w; /-> w : ↥(WS n)  ⊢ (BW ((OO hf X y j) ψ)) w = (BW ψ) ((OO hf X y j) w) -/ rw [OOad hf 1 hX,one_mul]
    --> j : Fin (n + 1);  e : j ≠ i  ⊢ (OO hf X y j) ((OO hf A z i) ψ) = (OO hf A z i) ((OO hf X y j) ψ)
    · simp [OO,Finset.smul_sum,TZcom hf y z j i e]; rw [Finset.sum_comm]; sc a; sc b; /-> a : μ × μ;  x✝¹ : a ∈ Finset.univ;  b : μ × μ;  x✝ : b ∈ Finset.univ  ⊢ A b.1 b.2 • X a.1 a.2 • (TZ hf z i b.1 b.2) ((TZ hf y j a.1 a.2) ψ) = X a.1 a.2 • A b.1 b.2 • (TZ hf z i b.1 b.2) ((TZ hf y j a.1 a.2) ψ) -/ exact smul_comm ..
lemma ROterm {A} (hA:∀ a b,A a b= -1*A b a) (ψ:WS n) (hu:FT u p) (hv:Nice v) {P:μ → Space → ℝ} (hP:∀ a,FT (fun z => u z*f a z) (P a)) :
    Is ψ (∫ z,∫ x,(∑ i,u (z-x i)-v z)*ψ.1 x*YY hf A ψ z x) fun k => ∑ a:μ×μ,A a.1 a.2*(P a.1 k*fh a.2 k) := by
  refine (Is2 _ (fun a:μ×μ => hP a.1) (fun a => hf a.2) ψ).eq ?_
  --> ⊢ ∫ (z : Space) (x : Cf (n + 1)), … = ∫ (z : Space), ∑ i, ∑ j, A j.1 j.2 * ∫ (r : Cf n), CV (fun z => u z * f j.1 z) (sl i ↑ψ) z r * CV (f j.2) (sl i ↑ψ) z r
  ic z
  --> z : Space  ⊢ ∫ (x : Cf (n + 1)), … = …
  let L (i:Fin (n+1)) (χ:WS n) : WS n := ⟨fun x => u (z-x i)*χ.1 x,(wn χ).lmul (hu.n.bd.comp _)⟩
  trans BW (∑ i,L i ψ-v z • ψ) (YW hf A ψ z)
  --> ⊢ … = (BW (∑ i, L i ψ - v z • ψ)) (YW hf A ψ z)
  · rw [BWe]; ic x; /-> x : Cf (n + 1)  ⊢ (∑ i, u (z - x i) - v z) * ↑ψ x * YY hf A ψ z x = ↑(∑ i, L i ψ - v z • ψ) x * ↑(YW hf A ψ z) x -/ simp [L,YY,sub_mul,Finset.sum_mul]
  --> ⊢ (BW (∑ i, L i ψ - v z • ψ)) (YW hf A ψ z) = …
  rw [YW,map_sum]; sc i
  --> i : Fin (n + 1);  x✝ : i ∈ Finset.univ  ⊢ (BW (∑ i, L i ψ - v z • ψ)) ((OO hf A z i) ψ) = …
  have := OOz hf hA z i (fun x => x) ψ (fun _ => rfl) rfl
  --> this : (BW ψ) ((OO hf A z i) ψ) = 0
  simp [this]; rw [Fintype.sum_eq_single i]
  --> ⊢ (BW (L i ψ)) ((OO hf A z i) ψ) = …
  · simp only [OO,map_sum,LinearMap.sum_apply,LinearMap.smul_apply,map_smul,smul_eq_mul]; sc a; congr 1
    --> a : μ × μ;  x✝ : a ∈ Finset.univ
    --> ⊢ (BW (L i ψ)) ((TZ hf z i a.1 a.2) ψ) = ∫ (r : Cf n), CV (fun z => u z * f a.1 z) (sl i ↑ψ) z r * CV (f a.2) (sl i ↑ψ) z r
    refine (Tip i ((hf _).n.sh z) ((hf _).n.sh z) ψ.2 (L i ψ).2).trans ?_
    --> ⊢ ∫ (r : Cf n), (∫ (y : Space), f a.1 (y - z) * sl i (↑(L i ψ)) y r) * ∫ (y : Space), f a.2 (y - z) * sl i (↑ψ) y r = …
    ic r; simp [CV,cv,sl,L,(hf _).s z]; left; ic y; /-> r : Cf n;  y : Space  ⊢ f a.1 (y - z) * (u (z - y) * ↑ψ (i.insertNth y r)) = u (z - y) * f a.1 (y - z) * ↑ψ (i.insertNth y r) -/ ring
  --> ⊢ ∀ (x : Fin (n + 1)), x ≠ i → (BW (L x ψ)) ((OO hf A z i) ψ) = 0
  · intro j e; apply OOz hf hA z i (L j)
    --> j : Fin (n + 1);  e : j ≠ i  ⊢ ∀ (y : ↥(WS n)), (BW (L j ψ)) y = (BW ψ) (L j y)
    · intro w; simp only [BWe,L]; ic x; /-> w : ↥(WS n);  x : Cf (n + 1)  ⊢ u (z - x j) * ↑ψ x * ↑w x = ↑ψ x * (u (z - x j) * ↑w x) -/ ring
    --> j : Fin (n + 1);  e : j ≠ i  ⊢ L j ((OO hf A z i) ψ) = (OO hf A z i) (L j ψ)
    · ext x; /-> x : Cf (n + 1)  ⊢ ↑(L j ((OO hf A z i) ψ)) x = ↑((OO hf A z i) (L j ψ)) x -/ simp [L,OO,TZ,TL,TT,e,Finset.mul_sum,mul_left_comm _ (u _),integral_const_mul]
end
noncomputable section
open MeasureTheory Real Filter Topology Set
variable {a A ρ:ℝ} {b:Space → ℝ}
@[fun_prop] lemma Gm : Measurable fun p:ℝ×Space => G p.1 p.2 := by unfold G gn ga; /-> ⊢ Measurable fun p => √(π / p.1) ^ 3 * rexp (-(π ^ 2 / p.1) * ‖p.2‖ ^ 2) -/ fun_prop
lemma gn_eq (h:0<a) : gn a=√π^3*a^(-3/2:ℝ) := by
  rw [gn,sqrt_div pi_pos.le,div_pow,sqrt_eq_rpow a,← rpow_natCast (a^_),← rpow_mul h.le,neg_div,rpow_neg h.le]; norm_num; /-> ⊢ √π ^ 3 / a ^ (3 / 2) = √π ^ 3 * (a ^ (3 / 2))⁻¹ -/ rfl
lemma heat {z:Space} (h:z≠0) : ∫ a in Ioi 0,G a z=π/‖z‖ := by
  rw [← integral_comp_rpow_Ioi _ (p:= -2) (by norm_num),setIntegral_congr_fun measurableSet_Ioi (g:=fun t => 2*√π^3*exp (-(π*‖z‖)^2*t^2))]
  --> ⊢ ∫ (x : ℝ) in Ioi 0, 2 * √π ^ 3 * rexp (-(π * ‖z‖) ^ 2 * x ^ 2) ∂volume = π / ‖z‖
  · rw [integral_const_mul,integral_gaussian_Ioi,sqrt_div pi_pos.le,sqrt_sq (by positivity)]
    --> ⊢ 2 * √π ^ 3 * (√π / (π * ‖z‖) / 2) = π / ‖z‖
    have := sq_sqrt pi_pos.le; field_simp; /-> this : √π ^ 2 = π  ⊢ √π ^ 4 = π ^ 2 -/ nlinarith
  --> ⊢ EqOn (fun x => (|(-2)| * x ^ (-2 - 1)) • G (x ^ (-2)) z) (fun t => 2 * √π ^ 3 * rexp (-(π * ‖z‖) ^ 2 * t ^ 2)) (Ioi 0)
  intro t (ht:0<t); simp only [G,gn,ga]; norm_num [rpow_neg ht.le,sqrt_sq ht.le,sqrt_mul pi_pos.le]; /-> t : ℝ;  ht : 0 < t  ⊢ 2 * (t ^ 3)⁻¹ * ((√π * t) ^ 3 * rexp (-(π ^ 2 * t ^ 2 * ‖z‖ ^ 2))) = 2 * √π ^ 3 * rexp (-((π * ‖z‖) ^ 2 * t ^ 2)) -/ field_simp
lemma heati {z:Space} (h:z≠0) : IntegrableOn (fun a => G a z) (Ioi 0) := .of_integral_ne_zero (by rw [heat h]; /-> ⊢ π / ‖z‖ ≠ 0 -/ positivity)
lemma gni (h:0<A) : IntegrableOn gn (Ioi A) :=
  IntegrableOn.congr_fun ((integrableOn_Ioi_rpow_of_lt (a:= -3/2) (by norm_num) h).const_mul _) (fun a k => (gn_eq (h.trans k)).symm) measurableSet_Ioi
lemma gnI (h:0<A) : ∫ a in Ioi A,gn a=2*√π^3/√A := by
  rw [setIntegral_congr_fun measurableSet_Ioi fun a (k:a∈Ioi A) => gn_eq (h.trans k),integral_const_mul,integral_Ioi_rpow_of_lt (by norm_num) h]
  --> ⊢ √π ^ 3 * (-A ^ (-3 / 2 + 1) / (-3 / 2 + 1)) = 2 * √π ^ 3 / √A
  norm_num [rpow_neg h.le,sqrt_eq_rpow]; /-> ⊢ (π ^ (1 / 2)) ^ 3 * ((A ^ (1 / 2))⁻¹ / (1 / 2)) = 2 * (π ^ (1 / 2)) ^ 3 / A ^ (1 / 2) -/ ring
lemma Gle (h:0<a) (z) : G a z≤gn a := mul_le_of_le_one_right (by unfold gn; positivity) (by rw [ga,exp_le_one_iff,neg_mul,neg_nonpos]; /-> ⊢ 0 ≤ π ^ 2 / a * ‖z‖ ^ 2 -/ positivity)
lemma Gj (A r) : Integrable (fun p:ℝ×Space => G p.1 (r-p.2)) ((volume.restrict (Ioc 0 A)).prod volume) := by
  rw [integrable_prod_iff (Measurable.aestronglyMeasurable (by fun_prop))]
  --> ⊢ (∀ᵐ (x : ℝ) ∂volume.restrict (Ioc 0 A), Integrable (fun y => G (x, y).1 (r - (x, y).2)) volume) ∧ Integrable (fun x => ∫ (y : Space), ‖G (x, y).1 (r - (x, y).2)‖) (volume.restrict (Ioc 0 A))
  refine ⟨ae_restrict_of_forall_mem measurableSet_Ioc fun a h => (nGs h.1 r).int,(integrable_const (1:ℝ)).congr (ae_restrict_of_forall_mem measurableSet_Ioc fun a h => ?_)⟩
  --> a : ℝ;  h : a ∈ Ioc 0 A  ⊢ (fun x => 1) a = (fun x => ∫ (y : Space), ‖G (x, y).1 (r - (x, y).2)‖) a
  simp [abs_of_nonneg (G0 _ _),Gint' h.1]
lemma Gjb (A r) (h:Bd b) : Integrable (fun p:ℝ×Space => G p.1 (r-p.2)*b p.2) ((volume.restrict (Ioc 0 A)).prod volume) := by
  obtain ⟨m,C,_,h⟩ := h
  --> m : Measurable b;  C : ℝ;  left✝ : C ≥ 0;  h : ∀ (x : Space), |b x| ≤ C
  exact (Gj A r).mul_bdd (Measurable.aestronglyMeasurable (by fun_prop)) (.of_forall fun p => h _)
lemma Gjn (r) (h:Nice b) : Integrable (fun p:ℝ×Space => G p.1 (r-p.2)*b p.2) ((volume.restrict (Ioi 0)).prod volume) := by
  rw [← Ioc_union_Ioi_eq_Ioi zero_le_one,Measure.restrict_union Ioc_disjoint_Ioi_same measurableSet_Ioi,Measure.add_prod]
  --> ⊢ Integrable (fun p => G p.1 (r - p.2) * b p.2) ((volume.restrict (Ioc 0 1)).prod volume + (volume.restrict (Ioi 1)).prod volume)
  have := h.1
  --> this : Measurable b
  refine (Gjb 1 r h.bd).add_measure (((gni one_pos).mul_prod h.int.abs).mono' (Measurable.aestronglyMeasurable (by fun_prop)) ?_)
  --> ⊢ ∀ᵐ (a : ℝ × Space) ∂(volume.restrict (Ioi 1)).prod volume, ‖G a.1 (r - a.2) * b a.2‖ ≤ gn a.1 * |b a.2|
  filter_upwards [Measure.quasiMeasurePreserving_fst.ae (ae_restrict_mem (measurableSet_Ioi (a:=(1:ℝ))))] with p h
  --> p : ℝ × Space;  h : p.1 ∈ Ioi 1  ⊢ ‖G p.1 (r - p.2) * b p.2‖ ≤ gn p.1 * |b p.2|
  grw [norm_eq_abs,abs_mul,abs_of_nonneg (G0 _ _),Gle (one_pos.trans h)]
def pot (b:Space → ℝ) (r:Space) := ∫ y,b y/‖r-y‖
lemma heatae (b:Space → ℝ) (r) : (fun y => (∫ a in Ioi 0,G a (r-y)*b y)/π) =ᵐ[volume] fun y => b y/‖r-y‖ := by
  filter_upwards [volume.ae_ne r] with y h
  --> y : Space;  h : y ≠ r  ⊢ (∫ (a : ℝ) in Ioi 0, G a (r - y) * b y) / π = b y / ‖r - y‖
  rw [integral_mul_const,heat (sub_ne_zero.2 h.symm)]; /-> ⊢ π / ‖r - y‖ * b y / π = b y / ‖r - y‖ -/ field_simp
lemma poti (h:Nice b) (r) : Integrable fun y => b y/‖r-y‖ := ((Gjn r h).integral_prod_right.div_const π).congr (heatae b r)
lemma cvi (h:Nice b) (r) : IntegrableOn (fun a => cv (G a) b r) (Ioi 0) := (Gjn r h).integral_prod_left
lemma pote (h:Nice b) (r) : ∫ a in Ioi 0,cv (G a) b r=π*pot b r := by
  rw [pot,← integral_congr_ae (heatae b r),integral_div,← integral_integral_swap (Gjn r h)]; field_simp; /-> ⊢ ∫ (a : ℝ) in Ioi 0, cv (G a) b r = ∫ (x : ℝ) in Ioi 0, ∫ (y : Space), G x (r - y) * b y -/ rfl
lemma isplit {f:ℝ → ℝ} (h:0<A) (i:IntegrableOn f (Ioi 0)) : ∫ a in Ioi 0,f a=(∫ a in Ioc 0 A,f a)+∫ a in Ioi A,f a := by
  rw [← Ioc_union_Ioi_eq_Ioi h.le] at i ⊢; /-> i : IntegrableOn f (Ioc 0 A ∪ Ioi A) volume  ⊢ ∫ (a : ℝ) in Ioc 0 A ∪ Ioi A, f a = (∫ (a : ℝ) in Ioc 0 A, f a) + ∫ (a : ℝ) in Ioi A, f a -/ exact setIntegral_union Ioc_disjoint_Ioi_same measurableSet_Ioi i.left_of_union i.right_of_union
lemma cvle (h:0<a) (n:Bd b) (l:∀ x,b x≤ρ) (r) : cv (G a) b r≤ρ := by
  refine (integral_mono ((nGs h r).mul n).int ((nGs h r).int.mul_const ρ) fun y => mul_le_mul_of_nonneg_left (l y) (G0 ..)).trans ?_
  --> ⊢ ∫ (x : Space), G a (r - x) * ρ ≤ ρ
  simp [integral_mul_const,Gint' h]
lemma cv0 (l:∀ x,0≤b x) (a r) : 0≤cv (G a) b r := integral_nonneg fun y => mul_nonneg (G0 ..) (l y)
lemma Nice.abs (n:Nice b) : Nice fun x => |b x| := ⟨n.1.abs,by simpa using n.2⟩
lemma potle (h:0<A) (n:Nice b) (l:∀ x,|b x|≤ρ) (r) : |pot b r|≤(A*ρ+2*√π^3/√A*∫ x,|b x|)/π := by
  refine abs_integral_le_integral_abs.trans ?_
  --> ⊢ ∫ (a : Space), |b a / ‖r - a‖| ≤ (A * ρ + 2 * √π ^ 3 / √A * ∫ (x : Space), |b x|) / π
  simp only [abs_div,abs_norm]; change pot _ r≤_
  --> ⊢ pot (fun y => |b y|) r ≤ (A * ρ + 2 * √π ^ 3 / √A * ∫ (x : Space), |b x|) / π
  have i := cvi n.abs r
  --> i : IntegrableOn (fun a => cv (G a) (fun x => |b x|) r) (Ioi 0) volume
  rw [le_div_iff₀' pi_pos,← pote n.abs,isplit h i]; apply add_le_add
  --> ⊢ ∫ (a : ℝ) in Ioc 0 A, cv (G a) (fun x => |b x|) r ≤ A * ρ
  · refine (setIntegral_mono_on (i.mono_set Ioc_subset_Ioi_self) (integrable_const ρ) measurableSet_Ioc fun a h => cvle h.1 n.abs.bd l r).trans (by simp [h.le])
  --> ⊢ ∫ (a : ℝ) in Ioi A, cv (G a) (fun x => |b x|) r ≤ 2 * √π ^ 3 / √A * ∫ (x : Space), |b x|
  · rw [← gnI h,← integral_mul_const]
    --> ⊢ ∫ (a : ℝ) in Ioi A, cv (G a) (fun x => |b x|) r ≤ ∫ (a : ℝ) in Ioi A, gn a * ∫ (x : Space), |b x|
    refine setIntegral_mono_on (i.mono_set (Ioi_subset_Ioi h.le)) ((gni h).mul_const _) measurableSet_Ioi fun a k => ?_
    --> a : ℝ;  k : a ∈ Ioi A  ⊢ cv (G a) (fun x => |b x|) r ≤ gn a * ∫ (x : Space), |b x|
    rw [← integral_const_mul]; /-> ⊢ cv (G a) (fun x => |b x|) r ≤ ∫ (a_1 : Space), gn a * |b a_1| -/ exact integral_mono ((nGs (h.trans k) r).mul n.abs.bd).int (n.abs.smul _).int fun y => mul_le_mul_of_nonneg_right (Gle (h.trans k) _) (abs_nonneg _)
lemma potb (n:Nice b) : Bd (pot b) := by
  obtain ⟨m,C,hC,l⟩ := n.bd
  --> m : Measurable b;  C : ℝ;  hC : C ≥ 0;  l : ∀ (x : Space), |b x| ≤ C
  exact ⟨(Measurable.stronglyMeasurable (f:=fun p:Space×Space => b p.2/‖p.1-p.2‖) (by fun_prop)).integral_prod_right'.measurable,_,(abs_nonneg _).trans (potle one_pos n l 0),potle one_pos n l⟩
lemma singi {E : Type} [NormedAddCommGroup E] [NormedSpace ℝ E] [FiniteDimensional ℝ E] [MeasureSpace E] [BorelSpace E] [(volume : Measure E).IsAddHaarMeasure] {f:E×Space → ℝ} (n:Nice f) (L:E → Space) (hL:Measurable L) : Integrable fun p:E×Space => f p/‖L p.1-p.2‖ := by
  obtain ⟨m,c,hc,C,hC,h⟩ := n
  --> m : Measurable f;  c : ℝ;  hc : c > 0;  C : ℝ;  hC : C ≥ 0
  --> h : ∀ (x : E × Space), |f x| ≤ C * rexp (-c * ‖x‖)
  have u : Nice fun y:Space => exp (-(c/2)*‖y‖) := ⟨by fun_prop,c/2,by positivity,1,by norm_num,by simp⟩
  have v : Nice fun y:E => exp (-(c/2)*‖y‖) := ⟨by fun_prop,c/2,by positivity,1,by norm_num,by simp⟩
  have : Integrable (fun p:E×Space => exp (-(c/2)*‖p.1‖)*(exp (-(c/2)*‖p.2‖)/‖L p.1-p.2‖)) (volume.prod volume) := by
    rw [integrable_prod_iff (Measurable.aestronglyMeasurable (by fun_prop))]; dsimp only
    --> ⊢ (∀ᵐ (x : E), Integrable (fun y => rexp (-(c / 2) * ‖x‖) * (rexp (-(c / 2) * ‖y‖) / ‖L x - y‖)) volume) ∧ Integrable (fun x => ∫ (y : Space), ‖rexp (-(c / 2) * ‖x‖) * (rexp (-(c / 2) * ‖y‖) / ‖L x - y‖)‖) volume
    exact ⟨.of_forall fun x => (poti u _).const_mul _,by simpa [integral_const_mul,pot] using (v.mul ((potb u).comp L)).int⟩
  refine (this.const_mul C).mono' (Measurable.aestronglyMeasurable (by fun_prop)) (.of_forall fun p => ?_)
  --> p : E × Space
  --> ⊢ ‖f p / ‖L p.1 - p.2‖‖ ≤ C * (rexp (-(c / 2) * ‖p.1‖) * (rexp (-(c / 2) * ‖p.2‖) / ‖L p.1 - p.2‖))
  grw [norm_div,norm_norm,norm_eq_abs,h]; simp only [← mul_div_assoc,← exp_add]; gcongr; /-> ⊢ -c * ‖p‖ ≤ -(c / 2) * ‖p.1‖ + -(c / 2) * ‖p.2‖ -/ nlinarith [norm_fst_le p,norm_snd_le p]
lemma singN {n} {f:Cf (n+1) → ℝ} (h:Nice f) (i j) : Integrable fun x => f x/‖x i-x j‖ := by
  obtain rfl|e := eq_or_ne i j
  --> ⊢ Integrable (fun x => f x / ‖x i - x i‖) volume
  · simp
  --> e : i ≠ j
  obtain ⟨k,rfl⟩ := Fin.exists_succAbove_eq e
  --> k : Fin n;  e : j.succAbove k ≠ j  ⊢ Integrable (fun x => f x / ‖x (j.succAbove k) - x j‖) volume
  have := (singi (nsl j h).sw (fun r => r k) (by fun_prop)).swap
  --> this : Integrable ((fun p => sl j f (p.2, p.1).1 (p.2, p.1).2 / ‖p.1 k - p.2‖) ∘ Prod.swap) (volume.prod volume)
  simpa [Function.comp_def,sl,Fin.removeNth] using (volume_preserving_piFinSuccAbove (fun _ => Space) j).integrable_comp_of_integrable this
lemma aene (n) : ∀ᵐ x:Cf n,∀ i j,i≠j → x i-x j≠0 := by
  simp only [ae_all_iff]; intro i j e
  --> i j : Fin n;  e : i ≠ j  ⊢ ∀ᵐ (a : Cf n), a i - a j ≠ 0
  let l : Cf n →ₗ[ℝ] Space := LinearMap.proj (R:=ℝ) (φ:=fun _:Fin n => Space) i-LinearMap.proj (R:=ℝ) (φ:=fun _:Fin n => Space) j
  refine measure_eq_zero_iff_ae_notMem.1 (Measure.addHaar_submodule volume l.ker fun h => ?_)
  --> h : l.ker = ⊤  ⊢ False
  obtain ⟨v,hv⟩ := exists_ne (0:Space)
  --> v : Space;  hv : v ≠ 0
  simpa [l,e,hv] using LinearMap.congr_fun (LinearMap.ker_eq_top.1 h) (Pi.single i v)
def BB (b:Space → ℝ) (a) := ∫ z,cv (G a) b z*b z
lemma BBj (n:Nice b) (l:∀ x,0≤b x) : Integrable (fun p:ℝ×Space => cv (G p.1) b p.2*b p.2) ((volume.restrict (Ioi 0)).prod volume) := by
  have m := n.1
  --> m : Measurable b
  have M : Measurable fun p:ℝ×Space => cv (G p.1) b p.2*b p.2 := (Measurable.stronglyMeasurable (f:=fun p:(ℝ×Space)×Space => G p.1.1 (p.1.2-p.2)*b p.2) (by fun_prop)).integral_prod_right'.measurable.mul (by fun_prop)
  rw [integrable_prod_iff' M.aestronglyMeasurable]; dsimp only
  --> ⊢ (∀ᵐ (y : Space), Integrable (fun x => cv (G x) b y * b y) (volume.restrict (Ioi 0))) ∧ Integrable (fun y => ∫ (x : ℝ) in Ioi 0, ‖cv (G x) b y * b y‖ ∂volume) volume
  refine ⟨.of_forall fun x => (cvi n x).mul_const _,?_⟩
  --> ⊢ Integrable (fun y => ∫ (x : ℝ) in Ioi 0, ‖cv (G x) b y * b y‖ ∂volume) volume
  simpa [abs_of_nonneg,l,cv0 l,integral_mul_const,pote n,mul_assoc] using ((n.lmul (potb n)).smul π).int
lemma BBi (n:Nice b) (l:∀ x,0≤b x) : IntegrableOn (BB b) (Ioi 0) := (BBj n l).integral_prod_left
lemma BBe (n:Nice b) (l:∀ x,0≤b x) : ∫ a in Ioi 0,BB b a=π*∫ z,pot b z*b z := by
  unfold BB; rw [integral_integral_swap (BBj n l)]; /-> ⊢ ∫ (y : Space), ∫ (x : ℝ) in Ioi 0, cv (G x) b y * b y = π * ∫ (z : Space), pot b z * b z -/ simp only [integral_mul_const,pote n,mul_assoc,integral_const_mul]
variable {N:ℕ}
def PS (u:Space → ℝ) (x:Cf N) := ∑ i,∑ j∈Finset.Iio i,u (x i-x j)
def EB (b:Space → ℝ) (x:Cf N) (a) := ∑ i,cv (G a) b (x i)
def VV (b:Space → ℝ) (x:Cf N) := PS (fun z => 1/‖z‖) x-∑ i,pot b (x i)+(∫ z,pot b z*b z)/2
def hn (b:Space → ℝ) (x:Cf N) (k) := ∑ i,cas k (x i)-Ht b k
def QQ (b:Space → ℝ) (x:Cf N) (a) := 2*PS (G a) x+N*gn a-2*EB b x a+BB b a
lemma bhn (n:Nice b) (x:Cf N) : Bd (hn b x) := (Bd.sum fun _ => bcas _ _).sub n.ht
lemma tri (f:Fin N → Fin N → ℝ) (s:∀ i j,f i j=f j i) : ∑ i,∑ j,f i j=2*∑ i,∑ j∈Finset.Iio i,f i j+∑ i,f i i := by
  have : ∑ i,∑ j,f i j=∑ i,∑ j,((if j< i then f i j else 0)+(if i<j then f j i else 0)+if i=j then f i j else 0) := by sc i; sc j; /-> i : Fin N;  x✝¹ : i ∈ Finset.univ;  j : Fin N;  x✝ : j ∈ Finset.univ  ⊢ f i j = ((if j < i then f i j else 0) + if i < j then f j i else 0) + if i = j then f i j else 0 -/ grind
  rw [this]; simp only [Finset.sum_add_distrib]; rw [Finset.sum_comm (f:=fun i j => if i<j then f j i else 0)]
  --> ⊢ (((∑ x, ∑ x_1, if x_1 < x then f x x_1 else 0) + ∑ y, ∑ x, if x < y then f y x else 0) + ∑ x, ∑ x_1, if x = x_1 then f x x_1 else 0) = …
  simp [← Finset.filter_gt_eq_Iio,Finset.sum_filter,two_mul]
lemma Qgen (n:Nice b) (h:0<a) (x:Cf N) (t:ℝ) : ∫ k,ga a k*(∑ i,cas k (x i)-t*Ht b k)^2=2*PS (G a) x+N*gn a-2*t*EB b x a+t^2*BB b a := by
  have c (y) : Bd fun k => cas k y := bcas _ _
  have n1 (i j) := (nga h).mul ((c (x i)).mul (c (x j)))
  --> n1 : ∀ (i j : Fin N), Nice fun x_1 => ga a x_1 * (cas x_1 (x i) * cas x_1 (x j))
  have n2 (i) := ((nga h).mul (c (x i))).mul n.ht
  --> n2 : ∀ (i : Fin N), Nice fun x_1 => ga a x_1 * cas x_1 (x i) * Ht b x_1
  trans ∫ k,(∑ i,∑ j,ga a k*(cas k (x i)*cas k (x j)))-2*t*(∑ i,ga a k*cas k (x i)*Ht b k)+t^2*(ga a k*(Ht b k*Ht b k))
  --> ⊢ … = ∫ (k : Space), ∑ i, ∑ j, ga a k * (cas k (x i) * cas k (x j)) - 2 * t * ∑ i, ga a k * cas k (x i) * Ht b k + t ^ 2 * (ga a k * (Ht b k * Ht b k))
  · ic k; simp only [← Finset.mul_sum,← Finset.sum_mul]; /-> k : Space  ⊢ … = ga a k * ((∑ i, cas k (x i)) * ∑ i, cas k (x i)) - 2 * t * ((ga a k * ∑ i, cas k (x i)) * Ht b k) + … -/ ring
  --> ⊢ ∫ (k : Space), ∑ i, ∑ j, ga a k * (cas k (x i) * cas k (x j)) - 2 * t * ∑ i, ga a k * cas k (x i) * Ht b k + t ^ 2 * (ga a k * (Ht b k * Ht b k)) = …
  rw [integral_add,integral_sub,integral_const_mul,integral_const_mul,isum n2,isum fun i => .sum (n1 i)]
  --> ⊢ ((∑ i, ∫ (x_1 : Space), ∑ i_1, ga a x_1 * (cas x_1 (x i) * cas x_1 (x i_1))) - 2 * t * ∑ i, ∫ (x_1 : Space), ga a x_1 * cas x_1 (x i) * Ht b x_1) + t ^ 2 * ∫ (a_1 : Space), ga a a_1 * (Ht b a_1 * Ht b a_1) = …
  · simp only [isum (n1 _),(ftG h).bw,(ftG h).inv n,(ftG h).par n n]; rw [tri _ fun _ _ => Gs ..]; /-> ⊢ 2 * ∑ i, ∑ j < i, G a (x i - x j) + ∑ i, G a (x i - x i) - 2 * t * ∑ x_1, cv (G a) b (x x_1) + t ^ 2 * ∫ (z : Space), cv (G a) b z * b z = … -/ simp [PS,EB,BB,show G a 0=gn a by simp [G,ga]]
  --> ⊢ Integrable (fun a_1 => ∑ i, ∑ j, ga a a_1 * (cas a_1 (x i) * cas a_1 (x j))) volume
  exacts [(Nice.sum fun i => .sum (n1 i)).int,((Nice.sum n2).smul _).int,((Nice.sum fun i => .sum (n1 i)).sub ((Nice.sum n2).smul _)).int,(((nga h).mul (n.ht.mul n.ht)).smul _).int]
lemma Qe (n:Nice b) (h:0<a) (x:Cf N) : QQ b x a=∫ k,ga a k*(hn b x k*hn b x k) := by simpa [sq,hn,QQ] using (Qgen n h x 1).symm
lemma Qlin (n:Nice b) (h:0<a) (x:Cf N) (t:ℝ) : 2*t*(BB b a-EB b x a)-t^2*BB b a≤QQ b x a := by
  have := Qgen n h x (1-t)
  --> this : ∫ (k : Space), ga a k * (∑ i, cas k (x i) - (1 - t) * Ht b k) ^ 2 = 2 * PS (G a) x + ↑N * gn a - 2 * (1 - t) * EB b x a + (1 - t) ^ 2 * BB b a
  have p : 0≤∫ k,ga a k*(∑ i,cas k (x i)-(1-t)*Ht b k)^2 := by unfold ga; /-> ⊢ 0 ≤ ∫ (k : Space), rexp (-a * ‖k‖ ^ 2) * (∑ i, cas k (x i) - (1 - t) * Ht b k) ^ 2 -/ positivity
  unfold QQ; /-> ⊢ 2 * t * (BB b a - EB b x a) - t ^ 2 * BB b a ≤ 2 * PS (G a) x + ↑N * gn a - 2 * EB b x a + BB b a -/ linarith
lemma bEB (n:Nice b) (h:0<a) : Bd fun x:Cf N => EB b x a := .sum fun _ => ((nG h).conv n).bd.comp _
lemma bQQ (n:Nice b) (h:0<a) : Bd fun x:Cf N => QQ b x a := ((((Bd.const _).mul (.sum fun _ => .sum fun _ => (nG h).bd.comp _)).add (.const _)).sub ((Bd.const _).mul (bEB n h))).add (.const _)
lemma Vlow {ι:Type} [Fintype ι] (c e:ι → ℝ) (he:∀ m,0<e m) (n:Nice b) (l:∀ x,0≤b x) (u:∀ x,b x≤ρ) (h:0<A) {T} (hT:0<T)
    (K:∀ z≠0,2*π*∑ m,c m*G (e m) z≤∫ a in Ioc 0 A,G a z) (x:Cf N) (hx:∀ i j,i≠j → x i-x j≠0) :
    ∑ m,c m*QQ b x (e m)+T/(2*π)*QQ b x (A+T)+((∫ a in Ioc 0 A,BB b a)/(2*π)-∑ m,c m*BB b (e m))+N*(2*ρ*∑ m,c m-A*ρ/π-∑ m,c m*gn (e m)-√π^3/√A/π)≤VV b x := by
  have i0 (i j) (hj:j∈Finset.Iio i) := heati (hx i j (Finset.mem_Iio.1 hj).ne')
  --> i0 : ∀ (i j : Fin N), j ∈ Finset.Iio i → IntegrableOn (fun a => G a (x i - x j)) (Ioi 0) volume
  have i1 : IntegrableOn (fun a => PS (G a) x) (Ioi 0) := integrable_finset_sum _ fun i _ => integrable_finset_sum _ (i0 i)
  have i2 : IntegrableOn (EB b x) (Ioi 0) := integrable_finset_sum _ fun i _ => cvi n _
  have i3 := BBi n l
  --> i3 : IntegrableOn (BB b) (Ioi 0) volume
  have P (s:Set ℝ) (hs:s⊆Ioi 0) : ∫ a in s,PS (G a) x=PS (fun z => ∫ a in s,G a z) x := by
    unfold PS; rw [integral_finset_sum _ fun i _ => integrable_finset_sum _ fun j k => (i0 i j k).mono_set hs]; sc i; /-> i : Fin N;  x✝ : i ∈ Finset.univ  ⊢ ∫ (a : ℝ) in s, ∑ i_1 < i, G a (x i - x i_1) = ∑ j < i, ∫ (a : ℝ) in s, G a (x i - x j) -/ exact integral_finset_sum _ fun j k => (i0 i j k).mono_set hs
  have e1 : ∫ a in Ioi 0,PS (G a) x=π*PS (fun z => 1/‖z‖) x := by
    rw [P _ le_rfl]; simp only [PS,Finset.mul_sum]; sc i; sc j; rw [heat (hx i j (Finset.mem_Iio.1 ‹_›).ne')]; /-> i : Fin N;  x✝¹ : i ∈ Finset.univ;  j : Fin N;  x✝ : j ∈ Finset.Iio i  ⊢ π / ‖x i - x j‖ = π * (1 / ‖x i - x j‖) -/ ring
  have e2 : ∫ a in Ioi 0,EB b x a=π*∑ i,pot b (x i) := by
    unfold EB; rw [integral_finset_sum _ fun i _ => cvi n _]; /-> ⊢ ∑ i, ∫ (a : ℝ) in Ioi 0, cv (G a) b (x i) = π * ∑ i, pot b (x i) -/ simp only [pote n,Finset.mul_sum]
  have e3 := BBe n l
  --> e3 : ∫ (a : ℝ) in Ioi 0, BB b a = π * ∫ (z : Space), pot b z * b z
  rw [isplit h ‹_›] at e1 e2 e3
  --> e1 : (∫ (a : ℝ) in Ioc 0 A, PS (G a) x) + ∫ (a : ℝ) in Ioi A, PS (G a) x = π * PS (fun z => 1 / ‖z‖) x
  --> e2 : (∫ (a : ℝ) in Ioc 0 A, EB b x a) + ∫ (a : ℝ) in Ioi A, EB b x a = π * ∑ i, pot b (x i)
  --> e3 : (∫ (a : ℝ) in Ioc 0 A, BB b a) + ∫ (a : ℝ) in Ioi A, BB b a = π * ∫ (z : Space), pot b z * b z
  have s1 : 2*π*∑ m,c m*PS (G (e m)) x≤∫ a in Ioc 0 A,PS (G a) x := by
    rw [P _ Ioc_subset_Ioi_self]; refine le_of_eq_of_le ?_ (Finset.sum_le_sum fun i _ => Finset.sum_le_sum fun j hj => K _ (hx i j (Finset.mem_Iio.1 hj).ne'))
    --> ⊢ 2 * π * ∑ m, c m * PS (G (e m)) x = ∑ i, ∑ i_1 < i, 2 * π * ∑ m, c m * G (e m) (x i - x i_1)
    simp only [PS,Finset.mul_sum,Finset.sum_comm (γ:=ι)]
  have s2 (r) : 2*π*∑ m,c m*(ρ-cv (G (e m)) b r)≤A*ρ-∫ a in Ioc 0 A,cv (G a) b r := by
    have B := (Bd.const ρ).sub n.bd
    --> B : Bd fun x => ρ - b x
    have q {a} (h:0<a) : ∫ y,G a (r-y)*(ρ-b y)=ρ-cv (G a) b r := by
      simp only [mul_sub]; /-> ⊢ ∫ (y : Space), G a (r - y) * ρ - G a (r - y) * b y = ρ - cv (G a) b r -/ rw [integral_sub ((nGs h r).int.mul_const _) ((nGs h r).mul n.bd).int,integral_mul_const,Gint' h,one_mul,cv]
    have M (m) := (nGs (he m) r).mul B
    --> M : ∀ (m : ι), Nice fun x => G (e m) (r - x) * (ρ - b x)
    have := integral_mono_ae ((Nice.sum (s:=.univ) fun m => (M m).smul (c m)).smul (2*π)).int (Gjb A r B).integral_prod_right (by
      --> ⊢ (fun x => 2 * π * ∑ i, c i * (G (e i) (r - x) * (ρ - b x))) ≤ᵐ[volume] fun y => ∫ (x : ℝ) in Ioc 0 A, G (x, y).1 (r - (x, y).2) * (ρ - b (x, y).2)
      filter_upwards [volume.ae_ne r] with y hy
      --> y : Space;  hy : y ≠ r
      --> ⊢ 2 * π * ∑ i, c i * (G (e i) (r - y) * (ρ - b y)) ≤ ∫ (x : ℝ) in Ioc 0 A, G x (r - y) * (ρ - b y)
      simp only [integral_mul_const,← mul_assoc,← Finset.sum_mul]; /-> ⊢ (2 * π * ∑ i, c i * G (e i) (r - y)) * (ρ - b y) ≤ (∫ (a : ℝ) in Ioc 0 A, G a (r - y)) * (ρ - b y) -/ exact mul_le_mul_of_nonneg_right (K _ (sub_ne_zero.2 hy.symm)) (sub_nonneg.2 (u y)))
    --> this : ∫ (x : Space), 2 * π * ∑ i, c i * (G (e i) (r - x) * (ρ - b x)) ≤ ∫ (x : Space), ∫ (x_1 : ℝ) in Ioc 0 A, G (x_1, x).1 (r - (x_1, x).2) * (ρ - b (x_1, x).2)
    dsimp only at this
    --> this : … ≤ ∫ (x : Space), ∫ (x_1 : ℝ) in Ioc 0 A, G x_1 (r - x) * (ρ - b x)
    rw [integral_const_mul,ilin _ M,← integral_integral_swap (Gjb A r B),setIntegral_congr_fun measurableSet_Ioc fun a (h:a∈Ioc 0 A) => q h.1,integral_sub (integrable_const _) ((cvi n r).mono_set Ioc_subset_Ioi_self)] at this
    --> this : 2 * π * ∑ i, c i * ∫ (x : Space), G (e i) (r - x) * (ρ - b x) ≤ (∫ (a : ℝ) in Ioc 0 A, ρ) - ∫ (a : ℝ) in Ioc 0 A, cv (G a) b r
    simpa [q (he _),h.le] using this
  have s2 := Finset.sum_le_sum (s:=.univ) fun i _ => s2 (x i)
  --> s2 : ∑ i, 2 * π * ∑ m, c m * (ρ - cv (G (e m)) b (x i)) ≤ ∑ i, (A * ρ - ∫ (a : ℝ) in Ioc 0 A, cv (G a) b (x i))
  rw [← Finset.mul_sum,Finset.sum_comm,Finset.sum_sub_distrib,← integral_finset_sum _ fun i _ => (cvi n _).mono_set Ioc_subset_Ioi_self] at s2
  --> s2 : 2 * π * ∑ y, ∑ x_1, c y * (ρ - cv (G (e y)) b (x x_1)) ≤ ∑ x, A * ρ - ∫ (a : ℝ) in Ioc 0 A, ∑ i, cv (G a) b (x i)
  simp only [← Finset.mul_sum,Finset.sum_sub_distrib,Finset.sum_const,Finset.card_fin,nsmul_eq_mul,← EB.eq_1] at s2
  --> s2 : 2 * π * ∑ x_1, c x_1 * (↑N * ρ - EB b x (e x_1)) ≤ A * (↑N * ρ) - ∫ (a : ℝ) in Ioc 0 A, EB b x a
  have ss := Ioi_subset_Ioi h.le
  --> ss : Ioi A ⊆ Ioi 0
  have j1 := (i1.mono_set ss).integrable; have j2 := (i2.mono_set ss).integrable; have j3 := (i3.mono_set ss).integrable; have j4 := (gni h).integrable
  --> j1 : Integrable (fun a => PS (G a) x) (volume.restrict (Ioi A))
  --> j2 : Integrable (EB b x) (volume.restrict (Ioi A));  j3 : Integrable (BB b) (volume.restrict (Ioi A))
  --> j4 : Integrable gn (volume.restrict (Ioi A))
  have iq : IntegrableOn (QQ b x) (Ioi A) := by unfold QQ IntegrableOn; /-> ⊢ Integrable (fun a => 2 * PS (G a) x + ↑N * gn a - 2 * EB b x a + BB b a) (volume.restrict (Ioi A)) -/ fun_prop
  have s3 : T*QQ b x (A+T)≤∫ a in Ioi A,QQ b x a := by
    refine le_trans ?_ (setIntegral_mono_set iq (ae_restrict_of_forall_mem measurableSet_Ioi fun a k => by simpa using Qlin n (h.trans k) x 0) (show Ioc A (A+T)⊆Ioi A from Ioc_subset_Ioi_self).eventuallyLE)
    --> ⊢ T * QQ b x (A + T) ≤ ∫ (x_1 : ℝ) in Ioc A (A + T), QQ b x x_1
    refine le_trans (by simp [hT.le]) (setIntegral_mono_on (integrable_const (QQ b x (A+T))) (iq.mono_set Ioc_subset_Ioi_self) measurableSet_Ioc fun a k => ?_)
    --> a : ℝ;  k : a ∈ Ioc A (A + T)  ⊢ QQ b x (A + T) ≤ QQ b x a
    have B := (bhn n x).mul (bhn n x)
    --> B : Bd fun x_1 => hn b x x_1 * hn b x x_1
    rw [Qe n (add_pos h hT),Qe n (h.trans k.1)]
    --> ⊢ ∫ (k : Space), ga (A + T) k * (hn b x k * hn b x k) ≤ ∫ (k : Space), ga a k * (hn b x k * hn b x k)
    refine integral_mono ((nga (add_pos h hT)).mul B).int ((nga (h.trans k.1)).mul B).int fun z => mul_le_mul_of_nonneg_right ?_ (mul_self_nonneg _)
    --> z : Space  ⊢ ga (A + T) z ≤ ga a z
    unfold ga; gcongr; /-> ⊢ a ≤ A + T -/ exact k.2
  conv_rhs at s3 => unfold QQ; rw [integral_add (by fun_prop) j3,integral_sub (by fun_prop) (by fun_prop),integral_add (by fun_prop) (by fun_prop)]; simp only [integral_const_mul,gnI h]
  --> s3 : T * QQ b x (A + T) ≤ ((2 * ∫ (a : ℝ) in Ioi A, PS (G a) x) + ↑N * (2 * √π ^ 3 / √A) - 2 * ∫ (a : ℝ) in Ioi A, EB b x a) + ∫ (a : ℝ) in Ioi A, BB b a
  generalize QQ b x (A+T)=q at *
  --> q : ℝ
  --> s3 : T * q ≤ ((2 * ∫ (a : ℝ) in Ioi A, PS (G a) x) + ↑N * (2 * √π ^ 3 / √A) - 2 * ∫ (a : ℝ) in Ioi A, EB b x a) + ∫ (a : ℝ) in Ioi A, BB b a
  --> ⊢ ∑ m, c m * QQ b x (e m) + T / (2 * π) * q + … + … ≤ VV b x
  apply le_of_mul_le_mul_left _ pi_pos
  --> ⊢ π * (… + …) ≤ π * VV b x
  simp only [QQ,VV,mul_add,mul_sub,Finset.sum_add_distrib,Finset.sum_sub_distrib,mul_left_comm (c _),← Finset.mul_sum,← Finset.sum_mul] at s2 ⊢
  --> s2 : 2 * π * (↑N * ((∑ i, c i) * ρ)) - 2 * π * ∑ x_1, c x_1 * EB b x (e x_1) ≤ …  ⊢ (long)
  rw [mul_div_assoc] at s3; generalize √π^3/√A=t at *
  --> t : ℝ
  --> s3 : T * q ≤ (… + ↑N * (2 * t) - 2 * ∫ (a : ℝ) in Ioi A, EB b x a) + ∫ (a : ℝ) in Ioi A, BB b a
  --> ⊢ (long)
  field_simp; /-> ⊢ π * 2 * (2 * ∑ x_1, c x_1 * PS (G (e x_1)) x + ↑N * ∑ x, c x * gn (e x) - 2 * ∑ x_1, c x_1 * EB b x (e x_1) + ∑ x, c x * BB b (e x)) + T * q + ((∫ (a : ℝ) in Ioc 0 A, BB b a) - π * 2 * ∑ x, c x * BB b (e x)) + 2 * ↑N * (ρ * (π * 2 * ∑ m, c m - A) - π * ∑ x, c x * gn (e x) - t) ≤ π * (2 * (PS (fun z => 1 / ‖z‖) x - ∑ i, pot b (x i)) + ∫ (z : Space), pot b z * b z) -/ linarith
lemma PSi {n} {f:Cf (n+1) → ℝ} (h:Nice f) : Integrable fun x => PS (fun z => 1/‖z‖) x*f x := by
  simp only [PS,Finset.sum_mul,one_div_mul_eq_div]; /-> ⊢ Integrable (fun x => ∑ x_1, ∑ x_2 < x_1, f x / ‖x x_1 - x x_2‖) volume -/ exact integrable_finset_sum _ fun i _ => integrable_finset_sum _ fun j _ => singN h i j
lemma VVi {n} {f:Cf (n+1) → ℝ} (h:Nice f) (k:Nice b) : Integrable fun x => VV b x*f x := by
  simp only [VV,add_mul,sub_mul]; /-> ⊢ Integrable (fun x => PS (fun z => 1 / ‖z‖) x * f x - (∑ i, pot b (x i)) * f x + (∫ (z : Space), pot b z * b z) / 2 * f x) volume -/ exact ((PSi h).sub (h.lmul (.sum fun _ => (potb k).comp _)).int).add (h.smul _).int

def rho : ℝ := 1/6.448^3
lemma rho0 : 0<rho := by norm_num [rho]
def box (a b:ℝ) : Set Space := WithLp.ofLp ⁻¹' Icc (fun _ => a) (fun _ => b)
lemma mbox (a b x) : x∈box a b ↔ ∀ k,a≤x k ∧ x k≤b := by simp [box,Pi.le_def,forall_and]
lemma cbox (a b) : IsCompact (box a b) := (PiLp.homeomorph 2 fun _:Fin 3 => ℝ).isCompact_preimage.2 isCompact_Icc
def ib (a b:ℝ) : Space → ℝ := (box a b).indicator fun _ => 1
lemma ib0 (a b x) : 0≤ ib a b x := by unfold ib indicator; /-> ⊢ 0 ≤ if x ∈ box a b then (fun x => 1) x else 0 -/ split_ifs <;> norm_num
lemma ib1 (a b x) : ib a b x≤1 := by unfold ib indicator; /-> ⊢ (if x ∈ box a b then (fun x => 1) x else 0) ≤ 1 -/ split_ifs <;> norm_num
lemma nib (a b) : Nice (ib a b) := Bd.nice ⟨measurable_const.indicator (cbox a b).measurableSet,1,zero_le_one,fun x => by rw [abs_of_nonneg (ib0 ..)]; apply ib1⟩ (.intro (cbox a b) fun x h => by simp [ib,h])
lemma ibf (a b) (f:Space → ℝ) : ∫ x,ib a b x*f x=∫ t in Icc (fun _ => a) (fun _ => b),f (WithLp.toLp 2 t) := by
  rw [← (PiLp.volume_preserving_toLp (Fin 3)).integral_comp (MeasurableEquiv.toLp 2 _).measurableEmbedding,← integral_indicator measurableSet_Icc]; ic x; /-> x : Fin 3 → ℝ  ⊢ ib a b (WithLp.toLp 2 x) * f (WithLp.toLp 2 x) = (Icc (fun x => a) fun x => b).indicator (fun t => f (WithLp.toLp 2 t)) x -/ simp [ib,indicator,mbox,Pi.le_def,forall_and]
lemma ibI {a b} (h:a≤b) : ∫ x,ib a b x=(b-a)^3 := by simpa [Measure.real,volume_Icc_pi,h] using ibf a b 1
lemma scal {L:ℝ} (h:0<L) (f:Space → ℝ) : ∫ x,f x=L^3*∫ x,f (L • x) := by
  rw [Measure.integral_comp_smul_of_nonneg volume f L (hR:=h.le)]; simp; /-> ⊢ ∫ (x : Space), f x = L ^ 3 * ((L ^ 3)⁻¹ * ∫ (x : Space), f x) -/ field_simp
def bg (n:ℕ) (x) := rho*ib 0 (6.448*n) x
lemma nbg (n) : Nice (bg n) := (nib ..).smul _
lemma bg0 (n x) : 0≤bg n x := mul_nonneg rho0.le (ib0 ..)
lemma bg1 (n x) : bg n x≤rho := mul_le_of_le_one_right rho0.le (ib1 ..)
lemma bgI (n) : ∫ x,bg n x=(n:ℝ)^3 := by unfold bg; rw [integral_const_mul,ibI (by positivity),rho]; /-> ⊢ 1 / 6.448 ^ 3 * (6.448 * ↑n - 0) ^ 3 = ↑n ^ 3 -/ ring
lemma bgf (n:ℕ) (f:Space → ℝ) : ∫ t in Icc (0:Fin 3 → ℝ) (fun _ => n),f (∑ k,t k • edge k)=∫ x,f x*bg n x := by
  have p : (0:ℝ)<6.448 := by norm_num
  rw [scal p,← integral_const_mul]; refine Eq.trans ?_ ((ibf 0 n fun x => f ((6.448:ℝ) • x)).symm.trans ?_)
  --> ⊢ … = ∫ (t : Fin 3 → ℝ) in Icc (fun x => 0) fun x => ↑n, f (6.448 • WithLp.toLp 2 t)
  · ic t; congr 1; ext k; /-> t : Fin 3 → ℝ;  k : Fin 3  ⊢ (∑ k, t k • edge k).ofLp k = (6.448 • WithLp.toLp 2 t).ofLp k -/ fin_cases k <;> simp [edge,Fin.sum_univ_three,mul_comm]
  --> ⊢ ∫ (x : Space), ib 0 (↑n) x * f (6.448 • x) = ∫ (a : Space), 6.448 ^ 3 * (f (6.448 • a) * bg n (6.448 • a))
  · ic x; simp [bg,ib,indicator,mbox,p,rho]; /-> x : Space  ⊢ (if ∀ (k : Fin 3), 0 ≤ x.ofLp k ∧ x.ofLp k ≤ ↑n then f (6.448 • x) else 0) = if ∀ (k : Fin 3), 0 ≤ x.ofLp k ∧ x.ofLp k ≤ ↑n then 6.448 ^ 3 * (f (6.448 • x) * (6.448 ^ 3)⁻¹) else 0 -/ split_ifs <;> ring
lemma coul (n) : coulomb (N:=N) n=VV (bg n) := by
  have : background n=pot (bg n) := by ext r; /-> r : Space  ⊢ background n r = pot (bg n) r -/ exact (bgf n fun y => 1/‖r-y‖).trans (by ic x; /-> x : Space  ⊢ 1 / ‖r - x‖ * bg n x = bg n x / ‖r - x‖ -/ ring)
  ext x; rw [coulomb,bgf,this]; /-> x : Fin N → Space  ⊢ ∑ i, ∑ j < i, 1 / ‖x i - x j‖ - ∑ i, pot (bg n) (x i) + (∫ (x : Space), pot (bg n) x * bg n x) / 2 = VV (bg n) x -/ rfl
lemma BBle (h:0<a) (n) : BB (bg n) a≤rho*n^3 := by
  rw [← bgI,← integral_const_mul]; /-> ⊢ BB (bg n) a ≤ ∫ (a : Space), rho * bg n a -/ exact integral_mono (((nG h).conv (nbg n)).mul (nbg n).bd).int ((nbg n).smul _).int fun x => mul_le_mul_of_nonneg_right (cvle h (nbg n).bd (bg1 n) x) (bg0 n x)
def ac (b:Space → ℝ) (z) := ∫ x,b (x-z)*b x
lemma acle (n:Nice b) (l:∀ x,0≤b x) (u:∀ x,b x≤ρ) (z) : |ac b z|≤ρ*∫ x,b x := by
  rw [← integral_const_mul,← norm_eq_abs]; refine norm_integral_le_of_norm_le (n.smul _).int (.of_forall fun x => ?_)
  --> x : Space  ⊢ ‖b (x - z) * b x‖ ≤ ρ * b x
  rw [norm_of_nonneg (mul_nonneg (l _) (l _))]; /-> ⊢ b (x - z) * b x ≤ ρ * b x -/ exact mul_le_mul_of_nonneg_right (u _) (l _)
lemma nac (n:Nice b) : Nice (ac b) := ((n.prod n).comp fun p:Space×Space => (p.2-p.1,p.2)).ir
lemma aclim {b:ℕ → Space → ℝ} (hb:∀ n,Nice (b n)) (l:∀ n x,0≤b n x) (u:∀ n x,b n x≤rho) (H:∀ᶠ n:ℕ in atTop,(∫ x,b n x)=(n:ℝ)^3 ∧ ∀ x∈box 1 (6.448*n),b n x=rho) (z) : Tendsto (fun n:ℕ => ac (b n) z/n^3) atTop (𝓝 rho) := by
  have t := (((tendsto_const_div_atTop_nhds_zero_nat (1+2*‖z‖)).const_sub 6.448).pow 3).const_mul (rho*rho)
  --> t : Tendsto (fun x => rho * rho * (6.448 - (1 + 2 * ‖z‖) / ↑x) ^ 3) atTop (𝓝 (rho * rho * (6.448 - 0) ^ 3))
  rw [show rho*rho*(6.448-0)^3=rho by norm_num [rho]] at t
  --> t : Tendsto (fun x => rho * rho * (6.448 - (1 + 2 * ‖z‖) / ↑x) ^ 3) atTop (𝓝 rho)
  have z0 := norm_nonneg z
  --> z0 : 0 ≤ ‖z‖
  refine tendsto_of_tendsto_of_tendsto_of_le_of_le' t tendsto_const_nhds ?_ ?_ <;> filter_upwards [H,(tendsto_natCast_atTop_atTop (R:=ℝ)).eventually_gt_atTop (1+2*‖z‖)] with n h k <;> have p : (0:ℝ)<n := (by linarith)
  --> n : ℕ;  h : ∫ (x : Space), b n x = ↑n ^ 3 ∧ ∀ x ∈ box 1 (6.448 * ↑n), b n x = rho
  --> k : 1 + 2 * ‖z‖ < ↑n;  p : 0 < ↑n
  --> ⊢ rho * rho * (6.448 - (1 + 2 * ‖z‖) / ↑n) ^ 3 ≤ ac (b n) z / ↑n ^ 3
  · rw [le_div_iff₀ (by positivity)]
    --> ⊢ rho * rho * (6.448 - (1 + 2 * ‖z‖) / ↑n) ^ 3 * ↑n ^ 3 ≤ ac (b n) z
    refine le_of_eq_of_le ?_ (integral_mono ((nib (1+‖z‖) (6.448*n-‖z‖)).smul (rho*rho)).int (((hb n).sh z).mul (hb n).bd).int fun x => ?_)
    --> ⊢ … = ∫ (x : Space), rho * rho * ib (1 + ‖z‖) (6.448 * ↑n - ‖z‖) x
    · rw [integral_const_mul,ibI (by linarith)]; field_simp; /-> ⊢ rho ^ 2 * (6.448 * ↑n - (1 + 2 * ‖z‖)) ^ 3 = rho ^ 2 * (6.448 * ↑n - ‖z‖ - (1 + ‖z‖)) ^ 3 -/ ring
    --> x : Space  ⊢ rho * rho * ib (1 + ‖z‖) (6.448 * ↑n - ‖z‖) x ≤ b n (x - z) * b n x
    simp only [ib,indicator]; split_ifs with q
    --> q : x ∈ box (1 + ‖z‖) (6.448 * ↑n - ‖z‖)  ⊢ rho * rho * 1 ≤ b n (x - z) * b n x
    · rw [mbox] at q; /-> q : ∀ (k : Fin 3), 1 + ‖z‖ ≤ x.ofLp k ∧ x.ofLp k ≤ 6.448 * ↑n - ‖z‖ -/ rw [h.2,h.2,mul_one] <;> rw [mbox] <;> intro k <;> have := abs_le.1 (PiLp.norm_apply_le z k) <;> have := q k <;> (try rw [PiLp.sub_apply]) <;> constructor <;> linarith
    --> q : x ∉ box (1 + ‖z‖) (6.448 * ↑n - ‖z‖)  ⊢ rho * rho * 0 ≤ b n (x - z) * b n x
    · simpa using mul_nonneg (l ..) (l ..)
  --> n : ℕ;  h : ∫ (x : Space), b n x = ↑n ^ 3 ∧ ∀ x ∈ box 1 (6.448 * ↑n), b n x = rho
  --> k : 1 + 2 * ‖z‖ < ↑n;  p : 0 < ↑n  ⊢ ac (b n) z / ↑n ^ 3 ≤ rho
  · rw [div_le_iff₀ (by positivity),← h.1]; /-> ⊢ ac (b n) z ≤ rho * ∫ (x : Space), b n x -/ exact (le_abs_self _).trans (acle (hb n) (l n) (u n) z)
lemma BBlim (h:0<a) : Tendsto (fun n:ℕ => BB (bg n) a/n^3) atTop (𝓝 rho) := by
  have e (n:ℕ) : BB (bg n) a/n^3=∫ z,G a z*(ac (bg n) z/n^3) := by
    simp only [← mul_div_assoc,integral_div,ac,← integral_const_mul]; congr 1
    --> ⊢ BB (bg n) a = ∫ (a_1 : Space) (a_2 : Space), G a a_1 * (bg n (a_2 - a_1) * bg n a_2)
    rw [Nice.swap (((nG h).prod ((nbg n).prod (nbg n))).comp fun p:Space×Space => (p.1,p.2-p.1,p.2))]; ic x
    --> x : Space  ⊢ cv (G a) (bg n) x * bg n x = ∫ (x_1 : Space), G a x_1 * (bg n (x - x_1) * bg n x)
    rw [cv,← integral_mul_const,← integral_sub_left_eq_self _ _ x]; /-> ⊢ ∫ (x_1 : Space), G a (x - (x - x_1)) * bg n (x - x_1) * bg n x ∂volume = … -/ simp [mul_assoc]
  have : rho=∫ z,G a z*rho := by rw [integral_mul_const,show ∫ z,G a z=1 by simpa using Gint h 0,one_mul]
  simp only [e]; rw [this]
  --> ⊢ Tendsto (fun n => ∫ (z : Space), G a z * (ac (bg n) z / ↑n ^ 3)) atTop (𝓝 (∫ (z : Space), G a z * rho))
  refine tendsto_integral_of_dominated_convergence (fun z => G a z*rho) (fun n => ((nG h).1.mul ((nac (nbg n)).1.div_const _)).aestronglyMeasurable) ((nG h).int.mul_const _) (fun n => .of_forall fun z => ?_) (.of_forall fun z => (aclim nbg bg0 bg1 (.of_forall fun n => ⟨bgI n,fun x h => ?_⟩) z).const_mul _)
  --> n : ℕ;  z : Space  ⊢ ‖G a z * (ac (bg n) z / ↑n ^ 3)‖ ≤ G a z * rho
  · simp [abs_of_nonneg (G0 a z)]; /-> ⊢ G a z * (|ac (bg n) z| / ↑n ^ 3) ≤ G a z * rho -/ exact mul_le_mul_of_nonneg_left (div_le_of_le_mul₀ (by positivity) rho0.le (bgI n ▸ acle (nbg n) (bg0 n) (bg1 n) z)) (G0 ..)
  --> z : Space;  n : ℕ;  x : Space;  h : x ∈ box 1 (6.448 * ↑n)  ⊢ bg n x = rho
  · rw [bg,ib,indicator_of_mem,mul_one]; rw [mbox] at *; /-> h : ∀ (k : Fin 3), 1 ≤ x.ofLp k ∧ x.ofLp k ≤ 6.448 * ↑n  ⊢ ∀ (k : Fin 3), 0 ≤ x.ofLp k ∧ x.ofLp k ≤ 6.448 * ↑n -/ exact fun k => ⟨by linarith [h k],(h k).2⟩
lemma BBlim2 (h:0<A) : Tendsto (fun n:ℕ => (∫ a in Ioc 0 A,BB (bg n) a)/n^3) atTop (𝓝 (A*rho)) := by
  rw [show A*rho=∫ a in Ioc 0 A,rho by simp [h.le]]; simp only [← integral_div]
  --> ⊢ Tendsto (fun n => ∫ (a : ℝ) in Ioc 0 A, BB (bg n) a / ↑n ^ 3) atTop (𝓝 (∫ (a : ℝ) in Ioc 0 A, rho))
  refine tendsto_integral_of_dominated_convergence (fun _ => rho) (fun n => (((BBi (nbg n) (bg0 n)).mono_set Ioc_subset_Ioi_self).div_const _).1) (integrable_const _) (fun n => ae_restrict_of_forall_mem measurableSet_Ioc fun a h => ?_) (ae_restrict_of_forall_mem measurableSet_Ioc fun a h => BBlim h.1)
  --> n : ℕ;  a : ℝ;  h : a ∈ Ioc 0 A  ⊢ ‖BB (bg n) a / ↑n ^ 3‖ ≤ rho
  have : 0≤BB (bg n) a := integral_nonneg fun x => mul_nonneg (cv0 (bg0 n) ..) (bg0 ..)
  rw [norm_of_nonneg (by positivity)]; /-> ⊢ BB (bg n) a / ↑n ^ 3 ≤ rho -/ exact div_le_of_le_mul₀ (by positivity) rho0.le (BBle h.1 n)
end
noncomputable section
open MeasureTheory Real Filter Topology Set
open scoped FourierTransform
section
variable {E : Type} [NormedAddCommGroup E] [NormedSpace ℝ E] [FiniteDimensional ℝ E] [MeasureSpace E] [BorelSpace E] [(volume : Measure E).IsAddHaarMeasure] {f:E → ℝ}
def Sm (f:E → ℝ) := ContDiff ℝ (⊤:ℕ∞) f ∧ HasCompactSupport f
lemma Sm.n (h:Sm f) : Nice f := nice_cc h.1.continuous h.2
lemma Sm.df (h:Sm f) : Differentiable ℝ f := h.1.differentiable (by simp)
lemma Sm.d (h:Sm f) (v) : Sm fun x => fderiv ℝ f x v := ⟨(h.1.fderiv_right (by simp)).clm_apply contDiff_const,h.2.fderiv_apply ℝ v⟩
end
variable {u p b:Space → ℝ} {n:ℕ}
lemma planch (h:Sm u) : Integrable (fun k => Ht u k^2) ∧ ∫ k,Ht u k^2=∫ x,u x^2 := by
  let F : SchwartzMap Space ℂ := (h.2.comp_left (g:=Complex.ofRealCLM) (by simp)).toSchwartzMap (Complex.ofRealCLM.contDiff.comp h.1)
  have Fx (x) : F x=u x := rfl
  have e (k) : Ht u k^2+Ht u (-k)^2=2*‖𝓕 F k‖^2 := by
    have r (c:ℂ) := integral_re (((Real.fourierIntegral_convergent_iff (μ:=volume) k).2 F.integrable).mul_const c)
    --> r : ∀ (c : ℂ), ∫ (x : Space), RCLike.re (𝐞 (-inner ℝ x k) • F x * c) = RCLike.re (∫ (x : Space), 𝐞 (-inner ℝ x k) • F x * c)
    simp only [integral_mul_const] at r
    --> r : ∀ (c : ℂ), … = RCLike.re ((∫ (a : Space), 𝐞 (-inner ℝ a k) • F a) * c)
    have a : Ht u k=(𝓕 F k*⟨1,1⟩).re := by
      refine Eq.trans ?_ (r _); ic x; simp [Fx,Circle.smul_def,fourierChar_apply,Complex.exp_re,Complex.exp_im,cas,real_inner_comm k]; /-> x : Space  ⊢ (cos (2 * π * inner ℝ k x) + sin (2 * π * inner ℝ k x)) * u x = cos (2 * π * inner ℝ k x) * u x + sin (2 * π * inner ℝ k x) * u x -/ ring
    have b : Ht u (-k)=(𝓕 F k*⟨1,-1⟩).re := by
      refine Eq.trans ?_ (r _); ic x; simp [Fx,Circle.smul_def,fourierChar_apply,Complex.exp_re,Complex.exp_im,cas,real_inner_comm k]; /-> x : Space  ⊢ (cos (2 * π * inner ℝ k x) + -sin (2 * π * inner ℝ k x)) * u x = cos (2 * π * inner ℝ k x) * u x - sin (2 * π * inner ℝ k x) * u x -/ ring
    rw [a,b,Complex.sq_norm,Complex.normSq_apply]; simp; /-> ⊢ (((𝓕 F) k).re - ((𝓕 F) k).im) ^ 2 + (((𝓕 F) k).re + ((𝓕 F) k).im) ^ 2 = 2 * (((𝓕 F) k).re * ((𝓕 F) k).re + ((𝓕 F) k).im * ((𝓕 F) k).im) -/ ring
  have i : Integrable fun k => Ht u k^2 := (((𝓕 F).memLp 2 volume).norm.integrable_sq.const_mul 2).mono' (h.n.ht.1.pow_const 2).aestronglyMeasurable (.of_forall fun k => by rw [← e]; /-> k : Space  ⊢ ‖Ht u k ^ 2‖ ≤ Ht u k ^ 2 + Ht u (-k) ^ 2 -/ simp [sq_nonneg])
  refine ⟨i,?_⟩
  --> ⊢ ∫ (k : Space), Ht u k ^ 2 = ∫ (x : Space), u x ^ 2
  have := integral_add i i.comp_neg
  --> this : ∫ (a : Space), Ht u a ^ 2 + Ht u (-a) ^ 2 = (∫ (a : Space), Ht u a ^ 2) + ∫ (a : Space), Ht u (-a) ^ 2
  rw [integral_neg_eq_self (fun k => Ht u k^2)] at this
  --> this : ∫ (a : Space), Ht u a ^ 2 + Ht u (-a) ^ 2 = (∫ (a : Space), Ht u a ^ 2) + ∫ (x : Space), Ht u x ^ 2 ∂volume
  simp [e,integral_const_mul,SchwartzMap.integral_norm_sq_fourier,Fx] at this; /-> this : 2 * ∫ (x : Space), u x ^ 2 = (∫ (a : Space), Ht u a ^ 2) + ∫ (a : Space), Ht u a ^ 2 ∂volume -/ linarith
lemma casd (k z v) : fderiv ℝ (cas k) z v=2*π*inner ℝ k v*cas (-k) z := by
  have h := ((innerSL ℝ k).hasFDerivAt (x:=z)).const_mul (2*π)
  --> h : HasFDerivAt (fun y => 2 * π * ((innerSL ℝ) k) y) ((2 * π) • (innerSL ℝ) k) z
  have h : HasFDerivAt (cas k) _ z := h.cos.add h.sin
  --> h : HasFDerivAt (cas k) (-sin (2 * π * ((innerSL ℝ) k) z) • (2 * π) • (innerSL ℝ) k + cos (2 * π * ((innerSL ℝ) k) z) • (2 * π) • (innerSL ℝ) k) z
  rw [h.fderiv]; simp [cas]; /-> ⊢ -(sin (2 * π * inner ℝ k z) * (2 * π * inner ℝ k v)) + cos (2 * π * inner ℝ k z) * (2 * π * inner ℝ k v) = 2 * π * inner ℝ k v * (cos (2 * π * inner ℝ k z) + -sin (2 * π * inner ℝ k z)) -/ ring
lemma cass (k) : ContDiff ℝ (⊤:ℕ∞) (cas k) := by
  have h := (contDiff_const (c:=2*π)).mul ((innerSL ℝ k).contDiff (n:=(⊤:ℕ∞))); /-> h : ContDiff ℝ ↑⊤ fun x => 2 * π * ((innerSL ℝ) k) x -/ exact h.cos.add h.sin
lemma Htd (h:Sm u) (v k) : Ht (fun x => fderiv ℝ u x v) (-k)=2*π*inner ℝ k v*Ht u k := by
  rw [Ht,integral_mul_fderiv_eq_neg_fderiv_mul_of_integrable]
  --> ⊢ -∫ (x : Space), (fderiv ℝ (cas (-k)) x) v * u x = 2 * π * inner ℝ k v * Ht u k
  · simp [casd,mul_assoc,integral_const_mul,integral_neg,Ht]
  --> ⊢ Integrable (fun x => (fderiv ℝ (cas (-k)) x) v * u x) volume
  · simp only [casd]; /-> ⊢ Integrable (fun x => 2 * π * inner ℝ (-k) v * cas (- -k) x * u x) volume -/ exact (h.n.lmul ((Bd.const _).mul (bcas _ _))).int
  --> ⊢ Integrable (fun x => cas (-k) x * (fderiv ℝ u x) v) volume
  exacts [((h.d v).n.lmul (bcas _ _)).int,(h.n.lmul (bcas _ _)).int,fun x _ => (cass _).differentiable (by simp) x,fun x _ => h.df x]
abbrev ee (k:Fin 3) : Space := EuclideanSpace.single k 1
lemma kin1 (h:Sm u) (m:Nice p) {μ:ℝ} (l:∀ k,p k≤2*π^2*‖k‖^2-μ) : ∫ k,p k*(Ht u k*Ht u k)≤∫ x,(1/2*∑ k,fderiv ℝ u x (ee k)^2-μ*u x^2) := by
  have i (k) := (planch (h.d (ee k))).1.comp_neg
  --> i : ∀ (k : Fin 3), Integrable (fun t => Ht (fun x => (fderiv ℝ u x) (ee k)) (-t) ^ 2) volume
  have j := (planch h).1
  --> j : Integrable (fun k => Ht u k ^ 2) volume
  have I := integrable_finset_sum .univ fun k _ => i k
  --> I : Integrable (fun a => ∑ i, Ht (fun x => (fderiv ℝ u x) (ee i)) (-a) ^ 2) volume
  refine (integral_mono (m.mul (h.n.ht.mul h.n.ht)).int ((I.const_mul (1/2)).sub (j.const_mul μ)) fun k => ?_).trans_eq ?_
  --> k : Space
  --> ⊢ p k * (Ht u k * Ht u k) ≤ ((fun x => 1 / 2 * ∑ i, Ht (fun x => (fderiv ℝ u x) (ee i)) (-x) ^ 2) - fun x => μ * Ht u x ^ 2) k
  · refine (mul_le_mul_of_nonneg_right (l k) (mul_self_nonneg _)).trans_eq ?_
    --> ⊢ (2 * π ^ 2 * ‖k‖ ^ 2 - μ) * (Ht u k * Ht u k) = …
    simp [Htd h,EuclideanSpace.norm_sq_eq,Fin.sum_univ_three,EuclideanSpace.inner_single_right]; /-> ⊢ (2 * π ^ 2 * (k.ofLp 0 ^ 2 + k.ofLp 1 ^ 2 + k.ofLp 2 ^ 2) - μ) * (Ht u k * Ht u k) = 2⁻¹ * ((2 * π * k.ofLp 0 * Ht u k) ^ 2 + (2 * π * k.ofLp 1 * Ht u k) ^ 2 + (2 * π * k.ofLp 2 * Ht u k) ^ 2) - μ * Ht u k ^ 2 -/ ring
  --> ⊢ ∫ (x : Space), ((fun x => 1 / 2 * ∑ i, Ht (fun x => (fderiv ℝ u x) (ee i)) (-x) ^ 2) - fun x => μ * Ht u x ^ 2) x = …
  rw [integral_sub' (I.const_mul _) (j.const_mul _),integral_sub ((Nice.sum fun k => (h.d _).n.sq).smul _).int (h.n.sq.smul _).int]
  --> ⊢ (∫ (a : Space), 1 / 2 * ∑ i, Ht (fun x => (fderiv ℝ u x) (ee i)) (-a) ^ 2) - ∫ (a : Space), μ * Ht u a ^ 2 = (∫ (a : Space), 1 / 2 * ∑ i, (fderiv ℝ u a) (ee i) ^ 2) - ∫ (a : Space), μ * u a ^ 2
  simp only [integral_const_mul]; rw [(planch h).2,integral_finset_sum _ fun k _ => i k,isum fun k => (h.d _).n.sq]; congr 2; sc k
  --> k : Fin 3;  x✝ : k ∈ Finset.univ
  --> ⊢ ∫ (a : Space), Ht (fun x => (fderiv ℝ u x) (ee k)) (-a) ^ 2 = ∫ (x : Space), (fderiv ℝ u x) (ee k) ^ 2
  rw [← (planch (h.d _)).2]; /-> ⊢ … = ∫ (k_1 : Space), Ht (fun x => (fderiv ℝ u x) (ee k)) k_1 ^ 2 -/ exact integral_neg_eq_self (fun z => Ht _ z^2) _
lemma kinN (ψ:WS n) (h:Sm ψ.1) (o:∫ x,ψ.1 x^2=1) (m:Nice p) {μ:ℝ} (l:∀ k,p k≤2*π^2*‖k‖^2-μ) : OB ψ p≤kinetic ψ.1-(n+1)*μ := by
  have d (i) := Nice.sum (s:=.univ) fun k => (h.d (Pi.single i (ee k))).n.sq
  --> d : ∀ (i : Fin (n + 1)), Nice fun x => ∑ i_1, (fderiv ℝ (↑ψ) x) (Pi.single i (ee i_1)) ^ 2
  have D (i) := ((d i).smul (1/2)).sub (h.n.sq.smul μ)
  --> D : ∀ (i : Fin (n + 1)), Nice fun x => 1 / 2 * ∑ i_1, (fderiv ℝ (↑ψ) x) (Pi.single i (ee i_1)) ^ 2 - μ * ↑ψ x ^ 2
  trans ∑ i,∫ x,(1/2*∑ k,fderiv ℝ ψ.1 x (Pi.single i (ee k))^2-μ*ψ.1 x^2)
  swap
  --> ⊢ ∑ i, ∫ (x : Cf (n + 1)), 1 / 2 * ∑ k, (fderiv ℝ (↑ψ) x) (Pi.single i (ee k)) ^ 2 - μ * ↑ψ x ^ 2 ≤ kinetic ↑ψ - (↑n + 1) * μ
  · simp only [integral_sub ((d _).smul _).int (h.n.sq.smul _).int,integral_const_mul,o,kinetic,isum d]; /-> ⊢ ∑ x, ((1 / 2 * ∫ (a : Cf (n + 1)), ∑ i, (fderiv ℝ (↑ψ) a) (Pi.single x (ee i)) ^ 2) - μ * 1) ≤ (1 / 2 * ∑ i, ∫ (x : Cf (n + 1)), ∑ i_1, (fderiv ℝ (↑ψ) x) (Pi.single i (ee i_1)) ^ 2) - (↑n + 1) * μ -/ simp [Finset.mul_sum]
  --> ⊢ OB ψ p ≤ ∑ i, ∫ (x : Cf (n + 1)), 1 / 2 * ∑ k, (fderiv ℝ (↑ψ) x) (Pi.single i (ee k)) ^ 2 - μ * ↑ψ x ^ 2
  rw [OBe ψ m]; refine Finset.sum_le_sum fun i _ => ?_
  --> i : Fin (n + 1);  x✝ : i ∈ Finset.univ  ⊢ ∫ (k : Space), p k * SD (sl i ↑ψ) (sl i ↑ψ) k ≤ …
  have s := nSD m (nsl i h.n) (nsl i h.n)
  --> s : Nice fun t => p t.1 * (Ht (fun z => sl i (↑ψ) z t.2) t.1 * Ht (fun z => sl i (↑ψ) z t.2) t.1)
  simp only [SD,← integral_const_mul]; rw [Nice.swap s,isl i (D i)]
  --> ⊢ ∫ (y : Cf n) (x : Space), p x * (Ht (fun z => sl i (↑ψ) z y) x * Ht (fun z => sl i (↑ψ) z y) x) ≤ ∫ (r : Cf n) (y : Space), sl i (fun x => 1 / 2 * ∑ i_1, (fderiv ℝ (↑ψ) x) (Pi.single i (ee i_1)) ^ 2 - μ * ↑ψ x ^ 2) y r
  refine integral_mono s.il.int (nsl i (D i)).il.int fun r => ?_
  --> r : Cf n
  --> ⊢ ∫ (x : Space), p x * (Ht (fun z => sl i (↑ψ) z r) x * Ht (fun z => sl i (↑ψ) z r) x) ≤ ∫ (y : Space), …
  have e : (fun y => sl i ψ.1 y r)=ψ.1∘Function.update (i.insertNth 0 r) i := by ext; /-> x✝ : Space  ⊢ sl i (↑ψ) x✝ r = (↑ψ ∘ Function.update (i.insertNth 0 r) i) x✝ -/ simp [sl]
  refine (kin1 (u:=fun y => sl i ψ.1 y r) (e ▸ ⟨h.1.comp (contDiff_update _ _ _),h.2.comp_isClosedEmbedding (isClosedEmbedding_update _ _)⟩) m l).trans_eq ?_
  --> ⊢ ∫ (x : Space), 1 / 2 * ∑ k, (fderiv ℝ (fun y => sl i (↑ψ) y r) x) (ee k) ^ 2 - μ * sl i (↑ψ) x r ^ 2 = …
  ic y; rw [e,fderiv_comp y (h.df _) ((contDiff_update (𝕜:=ℝ) 1 (i.insertNth 0 r : Cf (n+1)) i).differentiable one_ne_zero y),fderiv_update]; simp [sl]; sc k; congr 2; funext j; /-> y : Space;  k : Fin 3;  x✝ : k ∈ Finset.univ;  j : Fin (n + 1)  ⊢ (Pi.single i (ContinuousLinearMap.id ℝ Space) j) (ee k) = Pi.single i (ee k) j -/ by_cases q:j=i <;> simp [q]
variable {ι μ κ:Type} [Fintype ι] [Fintype κ] [DecidableEq κ] [Fintype μ] [DecidableEq μ] {f fh:μ → Space → ℝ} (hf:∀ a,FT (f a) (fh a))
def gs (c e:ι → ℝ) (z) := ∑ m,c m*G (e m) z
def gh (c e:ι → ℝ) (z) := ∑ m,c m*ga (e m) z
lemma ftgs (c:ι → ℝ) {e:ι → ℝ} (h:∀ m,0<e m) : FT (gs c e) (gh c e) := .lin c fun m => ftG (h m)
def Y0 (s:ℝ) (b:Space → ℝ) (ψ:WS n) (z) (x:Cf (n+1)) := (∑ i,G s (z-x i)-cv (G s) b z)*ψ.1 x
variable {s:ℝ}
lemma nY0 (h:0< s) (k:Nice b) (ψ:WS n) : NF (Y0 s b ψ) := by
  simp only [NF,Y0,sub_mul,Finset.sum_mul]; /-> ⊢ Nice fun p => ∑ i, G s (p.1 - p.2 i) * ↑ψ p.2 - cv (G s) b p.1 * ↑ψ p.2 -/ exact (Nice.sum fun i => (nG h).sk (wn ψ) fun x => x i).sub (((nG h).conv k).prod (wn ψ))
lemma iY0 (h:0< s) (k:Nice b) (ψ:WS n) (l:Bd u) (x) : ∫ z,u z*Y0 s b ψ z x=(∑ i,(∫ z,u z*G s (z-x i))-∫ z,u z*cv (G s) b z)*ψ.1 x := by
  simp only [Y0,← mul_assoc,integral_mul_const,mul_sub,Finset.mul_sum]
  --> ⊢ (∫ (a : Space), ∑ i, u a * G s (a - x i) - u a * cv (G s) b a) * ↑ψ x = …
  rw [integral_sub (Nice.sum fun i => ((nG h).sh _).lmul l).int (((nG h).conv k).lmul l).int,isum fun i => ((nG h).sh _).lmul l]
lemma RRterm (h:0< s) (k:Nice b) (ψ:WS n) (c e:ι → ℝ) (he:∀ m,0<e m) : IP (CV (gs c e) (Y0 s b ψ)) (Y0 s b ψ)=∫ x,(∑ m,c m*QQ b x (e m+s+s))*ψ.1 x^2 := by
  have y := nY0 h k ψ
  --> y : NF (Y0 s b ψ)
  have p (m) := add_pos (add_pos (he m) h) h
  --> p : ∀ (m : ι), 0 < e m + s + s
  ic x; refine ((ftgs c he).par (y.fl x) (y.fl x)).symm.trans ?_
  --> x : Cf (n + 1)
  --> ⊢ ∫ (k : Space), gh c e k * (Ht (fun x_1 => Y0 s b ψ (x_1, x).1 (x_1, x).2) k * Ht (fun x_1 => Y0 s b ψ (x_1, x).1 (x_1, x).2) k) = …
  simp only [Qe k (p _)]; rw [← ilin _ fun m => (nga (p m)).mul ((bhn k x).mul (bhn k x)),← integral_mul_const]; ic q
  --> q : Space
  --> ⊢ gh c e q * (Ht (fun x_1 => Y0 s b ψ x_1 x) q * Ht (fun x_1 => Y0 s b ψ x_1 x) q) = (∑ i, c i * (ga (e i + s + s) q * (hn b x q * hn b x q))) * ↑ψ x ^ 2
  rw [Ht,iY0 h k ψ (bcas _ _)]; simp only [← Ht.eq_1,(ftG h).hsh,(ftG h).hcv k,← Finset.mul_sum,gh,Finset.sum_mul,ga_add,hn]; sc m; /-> m : ι;  x✝ : m ∈ Finset.univ  ⊢ c m * ga (e m) q * ((ga s q * ∑ i, cas q (x i) - ga s q * Ht b q) * ↑ψ x * ((ga s q * ∑ i, cas q (x i) - ga s q * Ht b q) * ↑ψ x)) = c m * (ga (e m) q * ga s q * ga s q * ((∑ i, cas q (x i) - Ht b q) * (∑ i, cas q (x i) - Ht b q))) * ↑ψ x ^ 2 -/ ring
lemma CVY0 (h:0< s) (k:Nice b) (ψ:WS n) (c e:ι → ℝ) (he:∀ m,0<e m) (z x) : CV (gs c e) (Y0 s b ψ) z x=(∑ i,gs c (fun m => e m+s) (z-x i)-cv (gs c e) (cv (G s) b) z)*ψ.1 x := by
  have F := ftgs c he
  --> F : FT (gs c e) (gh c e)
  rw [CV,cv,iY0 h k ψ (F.n.bd.comp _)]; congr 2; sc i; simp only [F.s z]
  --> i : Fin (n + 1);  x✝ : i ∈ Finset.univ
  --> ⊢ ∫ (z_1 : Space), gs c e (z_1 - z) * G s (z_1 - x i) = gs c (fun m => e m + s) (z - x i)
  exact F.ov' (ftG h) (ftgs c fun m => add_pos (he m) h) (by simp [gh,ga_add,Finset.sum_mul,mul_assoc]) ..
lemma posS {ε:ℝ} (hε:0<ε) {R:Space → Cf n → ℝ} {X O:κ → Space → Cf n → ℝ} (r:NF R) (x:∀ j,NF (X j)) (o:∀ j,NF (O j))
    {g q:κ → Space → ℝ} {U P:κ → κ → Space → ℝ} (hu:FT u p) (hg:∀ j,FT (g j) (q j)) (hU:∀ i j,FT (U i j) (P i j))
    (H:∀ k (a:ℝ) (v w:κ → ℝ),0≤a*p k*a+∑ j,a*q j k*w j+∑ i,∑ j,v i*P i j k*w j+∑ i,v i*ga ε k*v i+∑ i,w i*ga ε k*w i) :
    0≤IP (CV u R) R+∑ j,IP (CV (g j) R) (O j)+∑ i,∑ j,IP (CV (U i j) (X i)) (O j)+∑ i,IP (X i) (X i)+∑ i,IP (O i) (O i) := by
  let M (u d:Space → ℝ) (g:κ → Space → ℝ) (U:κ → κ → Space → ℝ) : Option (κ⊕κ) → Option (κ⊕κ) → Space → ℝ
    | none,none => u
    | none,some (.inr j) => g j
    | some (.inl i),some (.inr j) => U i j
    | some i,some j => if i=j then d else 0
    | _,_ => 0
  have z : FT 0 0 := ⟨Nice.zero,Nice.zero,by simp,by simp,by simp⟩
  have z' (X Y:Space → Cf n → ℝ) : IP (CV 0 X) Y=0 := by simp [IP,CV,cv]
  have d (c:Prop) [Decidable c] (X Y:Space → Cf n → ℝ) : IP (CV (if c then G ε else 0) X) Y=if c then IP (CV (G ε) X) Y else 0 := by split_ifs <;> simp [z']
  have := posK (Y:=fun i:Option (κ⊕κ) => i.elim R (Sum.elim X O)) (by rintro (_|i|i); exacts [r,x i,o i]) (u:=M u (G ε) g U) (p:=M p (ga ε) q P)
    (by rintro (_|i|i) (_|j|j) <;> simp only [M] <;> (try split_ifs) <;> simp [z,hu,hg,hU,ftG hε])
    (fun k v => by have := H k (v none) (fun i => v (some (.inl i))) (fun i => v (some (.inr i))); simp [M,ite_apply,Finset.sum_add_distrib]; linarith)
  --> this : 0 ≤ ∑ i, ∑ j, IP (CV (M u (G ε) g U i j) (i.elim R (Sum.elim X O))) (j.elim R (Sum.elim X O))
  simp [M,z',d,Finset.sum_add_distrib] at this
  --> this : 0 ≤ IP (CV u R) R + (∑ x, IP (CV (G ε) (X x)) (X x) + (∑ a₂, IP (CV (g a₂) R) (O a₂) + (∑ a₁, ∑ a₂, IP (CV (U a₁ a₂) (X a₁)) (O a₂) + ∑ x, IP (CV (G ε) (O x)) (O x))))
  linarith [Finset.sum_le_sum (s:=.univ) fun i _ => IPy hε (x i),Finset.sum_le_sum (s:=.univ) fun i _ => IPy hε (o i)]
lemma occle (h:0< s) {C:ℝ} (l:∀ a z,|f a z|≤C*G s z) (ψ:WS n) (z) : BW ψ (YW hf (fun a b => if a=b then 1 else 0) ψ z)≤Fintype.card μ*C^2*∫ x,∑ i,G s (z-x i)*ψ.1 x^2 := by
  have N (i) := (wn ψ).sq.lmul ((nG h).bd.comp fun x:Cf (n+1) => z-x i)
  --> N : ∀ (i : Fin (n + 1)), Nice fun x => G s (z - x i) * ↑ψ x ^ 2
  rw [isum N,Finset.mul_sum]; simp [YW,OO,Fintype.sum_prod_type]; refine Finset.sum_le_sum fun i _ => ?_
  --> i : Fin (n + 1);  x✝ : i ∈ Finset.univ
  --> ⊢ ∑ x, (BW ψ) ((TZ hf z i x x) ψ) ≤ ↑(Fintype.card μ) * C ^ 2 * ∫ (x : Cf (n + 1)), G s (z - x i) * ↑ψ x ^ 2
  rw [mul_assoc,← nsmul_eq_mul]; refine Finset.sum_le_card_nsmul _ _ _ fun a _ => ?_
  --> a : μ;  x✝ : a ∈ Finset.univ
  --> ⊢ (BW ψ) ((TZ hf z i a a) ψ) ≤ C ^ 2 * ∫ (x : Cf (n + 1)), G s (z - x i) * ↑ψ x ^ 2
  rw [TZ,TLip (hf a) (hf a),isl i (N i),← integral_const_mul]
  --> ⊢ ∫ (r : Cf n), CV (f a) (sl i ↑ψ) z r * CV (f a) (sl i ↑ψ) z r ≤ ∫ (a : Cf n), C ^ 2 * ∫ (y : Space), sl i (fun x => G s (z - x i) * ↑ψ x ^ 2) y a
  refine integral_mono_of_nonneg (.of_forall fun r => mul_self_nonneg _) ((nsl i (N i)).il.smul _).int (.of_forall fun r => ?_)
  --> r : Cf n  ⊢ (fun r => …) r ≤ (fun a => …) r
  have m := ((nsl i (wn ψ)).fl r).abs.bd
  --> m : Bd fun x => |sl i ↑ψ (x, r).1 (x, r).2|
  have : |CV (f a) (sl i ψ.1) z r|≤C*cv (G s) (fun y => |sl i ψ.1 y r|) z := by
    rw [cv,← integral_const_mul,← norm_eq_abs]; refine norm_integral_le_of_norm_le (((nGs h z).mul m).smul _).int (.of_forall fun y => ?_)
    --> y : Space  ⊢ ‖f a (z - y) * (fun y => sl i (↑ψ) y r) y‖ ≤ C * (G s (z - y) * |sl i (↑ψ) y r|)
    grw [norm_eq_abs,abs_mul,l,mul_assoc]
  dsimp only at m ⊢; grw [← sq,← sq_abs,this,mul_pow,jensen h m]; /-> m : Bd fun x => |sl i (↑ψ) x r|  ⊢ C ^ 2 * cv (G s) (fun y => |sl i (↑ψ) y r| * |sl i (↑ψ) y r|) z ≤ C ^ 2 * ∫ (y : Space), sl i (fun x => G s (z - x i) * ↑ψ x ^ 2) y r -/ simp [cv,sl,sq]
lemma iavg (ψ:WS n) (o:∫ x,ψ.1 x^2=1) {F:Cf (n+1) → ℝ} (h:Bd F) (a c:ℝ) : ∫ x,(a*F x+c)*ψ.1 x^2=a*(∫ x,F x*ψ.1 x^2)+c := by
  simp only [add_mul,mul_assoc]; rw [integral_add (((wn ψ).sq.lmul h).smul _).int ((wn ψ).sq.smul _).int]; /-> ⊢ (∫ (a_1 : Cf (n + 1)), a * (F a_1 * ↑ψ a_1 ^ 2)) + ∫ (a : Cf (n + 1)), c * ↑ψ a ^ 2 = … -/ simp [integral_const_mul,o]
lemma outside (h:0< s) {T} (hT:s<T) (k:Nice b) (l:∀ x,0≤b x) (l':∀ x,b x≤rho) (ψ:WS n) (o:∫ x,ψ.1 x^2=1) (m:Nice u) {c C:ℝ} (h1:∀ z,u z≤c) (h2:∀ z,u z≤C*∫ x,∑ i,G s (z-x i)*ψ.1 x^2) :
    rho*∫ z,u z≤c*(∫ z,b z)+C*((n+1)*rho-∫ x,EB b x T*ψ.1 x^2) := by
  have t := sub_pos.2 hT
  --> t : 0 < T - s
  have θ := (nG t).conv k
  --> θ : Nice (cv (G (T - s)) b)
  have B := (Bd.const rho).sub θ.bd
  --> B : Bd fun x => rho - cv (G (T - s)) b x
  have N := (Nice.sum (s:=.univ) fun i => (nG h).sk (wn ψ).sq fun x => x i).lmul (B.comp Prod.fst)
  --> N : Nice fun x => (rho - cv (G (T - s)) b x.1) * ∑ i, G s (x.1 - x.2 i) * ↑ψ x.2 ^ 2
  have := integral_mono (m.smul rho).int ((θ.smul c).add (N.ir.smul C)).int fun z => by
    --> z : Space
    --> ⊢ rho * u z ≤ c * cv (G (T - s)) b z + C * ∫ (y : Cf (n + 1)), (rho - cv (G (T - s)) b (z, y).1) * ∑ i, G s ((z, y).1 - (z, y).2 i) * ↑ψ (z, y).2 ^ 2
    simp only [integral_const_mul]; /-> ⊢ rho * u z ≤ c * cv (G (T - s)) b z + C * ((rho - cv (G (T - s)) b z) * ∫ (a : Cf (n + 1)), ∑ x, G s (z - a x) * ↑ψ a ^ 2) -/ nlinarith [mul_le_mul_of_nonneg_left (h1 z) (cv0 l (T-s) z),mul_le_mul_of_nonneg_left (h2 z) (sub_nonneg.2 (cvle t k.bd l' z))]
  --> this : ∫ (x : Space), rho * u x ≤ ∫ (x : Space), c * cv (G (T - s)) b x + C * ∫ (y : Cf (n + 1)), (rho - cv (G (T - s)) b (x, y).1) * ∑ i, G s ((x, y).1 - (x, y).2 i) * ↑ψ (x, y).2 ^ 2
  rw [integral_add (θ.smul c).int (N.ir.smul C).int,integral_const_mul,integral_const_mul,integral_const_mul,cv_int t k] at this
  --> this : rho * ∫ (a : Space), u a ≤ (c * ∫ (z : Space), b z) + C * ∫ (a : Space) (y : Cf (n + 1)), (rho - cv (G (T - s)) b (a, y).1) * ∑ i, G s ((a, y).1 - (a, y).2 i) * ↑ψ (a, y).2 ^ 2
  refine this.trans_eq ?_; congr 2; dsimp only; rw [Nice.swap N]
  --> ⊢ ∫ (y : Cf (n + 1)) (x : Space), (rho - cv (G (T - s)) b x) * ∑ i, G s (x - y i) * ↑ψ y ^ 2 = (↑n + 1) * rho - …
  refine Eq.trans ?_ ((iavg ψ o (bEB k (h.trans hT)) (-1) ((n+1)*rho)).trans (by ring)); ic x
  --> x : Cf (n + 1)
  --> ⊢ ∫ (x_1 : Space), (rho - cv (G (T - s)) b x_1) * ∑ i, G s (x_1 - x i) * ↑ψ x ^ 2 = (-1 * EB b x T + (↑n + 1) * rho) * ↑ψ x ^ 2
  simp only [← Finset.sum_mul,← mul_assoc,integral_mul_const]; congr 1; simp only [Finset.mul_sum]
  --> ⊢ ∫ (a : Space), ∑ i, (rho - cv (G (T - s)) b a) * G s (a - x i) = -1 * EB b x T + (↑n + 1) * rho
  rw [isum fun i => ((nG h).sh _).lmul B]; simp only [sub_mul,integral_sub (((nG h).sh _).smul _).int (((nG h).sh _).lmul θ.bd).int,integral_const_mul,Gint h]
  --> ⊢ ∑ x_1, (rho * 1 - ∫ (a : Space), cv (G (T - s)) b a * G s (a - x x_1)) = -1 * EB b x T + (↑n + 1) * rho
  rw [EB,← (ftG h).cvcv (ftG t) (ftG (h.trans hT)) (by simp [← ga_add]) k]
  --> ⊢ … = -1 * ∑ i, cv (G s) (cv (G (T - s)) b) (x i) + (↑n + 1) * rho
  simp [cv.eq_1 (G s),Gs s (x _),mul_comm]; /-> ⊢ rho * (↑n + 1) - ∑ x_1, … = (-∑ x_1, ∫ (y : Space), cv (G (T - s)) b y * G s (y - x x_1)) + rho * (↑n + 1) -/ ring
def Low (c e:ι → ℝ) (s C μ:ℝ) := ∀ (n up:ℕ) (ψ:Cf (n+1) → ℝ) (b:Space → ℝ) (T:ℝ),IsState (n+1) up ψ → Nice b → (∀ x,0≤b x) → (∀ x,b x≤rho) → (∫ x,b x)=(n:ℝ)+1 → s<T →
  (n+1)*μ≤kinetic ψ+(∫ x,(∑ m,c m*QQ b x (e m))*ψ x^2)+C*((n+1)*rho-∫ x,EB b x T*ψ x^2)
lemma lowfin {c e:ι → ℝ} {C μ A B:ℝ} (L:Low c e s C μ) (he:∀ m,0<e m) (hA:0<A) (K:∀ z≠0,2*π*∑ m,c m*G (e m) z≤∫ a in Ioc 0 A,G a z)
    (hB:B<μ+rho*∑ m,c m-A*rho/(2*π)-∑ m,c m*gn (e m)-√π^3/√A/π) : Claim B := by
  obtain ⟨T,⟨hT,sT⟩,l⟩ := (((eventually_gt_atTop 0).and (eventually_gt_atTop s)).and (((tendsto_const_nhds (x:=C^2*π*rho/2)).div_atTop tendsto_id).eventually_lt_const (sub_pos.2 hB))).exists
  --> T : ℝ
  --> l : C ^ 2 * π * rho / 2 / id T < μ + rho * ∑ m, c m - A * rho / (2 * π) - ∑ m, c m * gn (e m) - √π ^ 3 / √A / π - B
  --> hT : 0 < T;  sT : s < T
  have p := add_pos hA hT
  --> p : 0 < A + T
  set k := 2*rho*∑ m,c m-A*rho/π-∑ m,c m*gn (e m)-√π^3/√A/π with hk
  have lim := ((((BBlim2 hA).div_const (2*π)).sub (tendsto_finset_sum .univ fun m _ => (BBlim (he m)).const_mul (c m))).add ((BBlim p).const_mul (C-C^2*π/T/2))).add_const (μ+k-C*rho)
  --> lim : Tendsto (fun x => (∫ (a : ℝ) in Ioc 0 A, BB (bg x) a) / ↑x ^ 3 / (2 * π) - ∑ c_1, c c_1 * (BB (bg x) (e c_1) / ↑x ^ 3) + (C - C ^ 2 * π / T / 2) * (BB (bg x) (A + T) / ↑x ^ 3) + (μ + k - C * rho)) atTop (𝓝 (A * rho / (2 * π) - ∑ c_1, c c_1 * rho + (C - C ^ 2 * π / T / 2) * rho + (μ + k - C * rho)))
  filter_upwards [lim.eventually_const_lt (u:=B) (by rw [← Finset.sum_mul,hk]; simp only [id] at l; linear_combination l),eventually_gt_atTop 0] with n h n0
  --> n : ℕ
  --> h : B < (∫ (a : ℝ) in Ioc 0 A, BB (bg n) a) / ↑n ^ 3 / (2 * π) - ∑ c_1, c c_1 * (BB (bg n) (e c_1) / ↑n ^ 3) + (C - C ^ 2 * π / T / 2) * (BB (bg n) (A + T) / ↑n ^ 3) + (μ + k - C * rho)
  --> n0 : 0 < n
  --> ⊢ ∀ (ψ : (Fin (n ^ 3) → Space) → ℝ), IsState (n ^ 3) (n ^ 3 / 2) ψ → ↑n ^ 3 * B ≤ energy (coulomb n) ψ
  obtain ⟨N,hN⟩ := Nat.exists_eq_add_one.2 (pow_pos n0 3)
  --> N : ℕ;  hN : n ^ 3 = N + 1
  have hN' : (n:ℝ)^3=N+1 := by exact_mod_cast hN
  rw [hN]; intro ψ st
  --> ψ : (Fin (N + 1) → Space) → ℝ;  st : IsState (N + 1) ((N + 1) / 2) ψ
  have w : Nice ψ := Sm.n ⟨st.1,st.2.1⟩
  have l := L N _ ψ (bg n) (A+T) st (nbg n) (bg0 n) (bg1 n) (by rw [bgI,hN']) (by linarith)
  --> l : (↑N + 1) * μ ≤ (kinetic ψ + ∫ (x : Cf (N + 1)), (∑ m, c m * QQ (bg n) x (e m)) * ψ x ^ 2) + C * ((↑N + 1) * rho - ∫ (x : Cf (N + 1)), EB (bg n) x (A + T) * ψ x ^ 2)
  let r := (∫ a in Ioc 0 A,BB (bg n) a)/(2*π)-∑ m,c m*BB (bg n) (e m)+(N+1)*k+(C-C^2*π/T/2)*BB (bg n) (A+T)
  have i1 := (w.sq.lmul (Bd.sum (s:=.univ) fun m => (Bd.const (c m)).mul (bQQ (nbg n) (he m)))).int
  --> i1 : Integrable (fun x => (∑ i, c i * QQ (bg n) x (e i)) * ψ x ^ 2) volume
  have i2 := (w.sq.lmul (((Bd.const (-C)).mul (bEB (nbg n) p)).add (.const r))).int
  --> i2 : Integrable (fun x => (-C * EB (bg n) x (A + T) + r) * ψ x ^ 2) volume
  have := integral_mono_ae (i1.add i2) (VVi w.sq (nbg n)) (by
    --> ⊢ ((fun x => (∑ i, c i * QQ (bg n) x (e i)) * ψ x ^ 2) + fun x => (-C * EB (bg n) x (A + T) + r) * ψ x ^ 2) ≤ᵐ[volume] fun x => VV (bg n) x * ψ x ^ 2
    filter_upwards [aene (N+1)] with x hx
    --> x : Fin (N + 1) → Space;  hx : ∀ (i j : Fin (N + 1)), i ≠ j → x i - x j ≠ 0
    --> ⊢ … x ≤ VV (bg n) x * ψ x ^ 2
    rw [Pi.add_apply,← add_mul]; gcongr; grw [← Vlow c e he (nbg n) (bg0 n) (bg1 n) hA hT K x hx,← Qlin (nbg n) p x (C*π/T),← hk]
    --> ⊢ ∑ i, c i * QQ (bg n) x (e i) + (-C * EB (bg n) x (A + T) + r) ≤ ∑ m, c m * QQ (bg n) x (e m) + T / (2 * π) * (2 * (C * π / T) * (BB (bg n) (A + T) - EB (bg n) x (A + T)) - (C * π / T) ^ 2 * BB (bg n) (A + T)) + ((∫ (a : ℝ) in Ioc 0 A, BB (bg n) a) / (2 * π) - ∑ m, c m * BB (bg n) (e m)) + ↑(N + 1) * k
    apply le_of_eq; simp only [r]; push_cast; field_simp; ring)
  --> this : ∫ (x : Fin (N + 1) → Space), ((fun x => (∑ i, c i * QQ (bg n) x (e i)) * ψ x ^ 2) + fun x => (-C * EB (bg n) x (A + T) + r) * ψ x ^ 2) x ≤ ∫ (x : Fin (N + 1) → Space), VV (bg n) x * ψ x ^ 2
  rw [integral_add' i1 i2,iavg ⟨ψ,w⟩ st.2.2.2 (bEB (nbg n) p)] at this
  --> this : (∫ (a : Fin (N + 1) → Space), (∑ i, c i * QQ (bg n) a (e i)) * ψ a ^ 2) + ((-C * ∫ (x : Cf (N + 1)), EB (bg n) x (A + T) * ↑⟨ψ, w⟩ x ^ 2) + r) ≤ …
  rw [energy,coul,hN']; simp only [hN',← mul_div_assoc,← Finset.sum_div] at h
  --> h : B < (∫ (a : ℝ) in Ioc 0 A, BB (bg n) a) / (↑N + 1) / (2 * π) - (∑ i, c i * BB (bg n) (e i)) / (↑N + 1) + (C - C ^ 2 * π / T / 2) * BB (bg n) (A + T) / (↑N + 1) + (μ + k - C * rho)
  --> ⊢ (↑N + 1) * B ≤ kinetic ψ + ∫ (x : Fin (N + 1) → Space), VV (bg n) x * ψ x ^ 2
  have : (N+1)*B≤ r+(N+1)*(μ-C*rho) := by grw [h]; apply le_of_eq; simp only [r]; field_simp; /-> ⊢ ((∫ (a : ℝ) in Ioc 0 A, BB (bg n) a) - 2 * π * ∑ x, c x * BB (bg n) (e x)) * T + π * C * (2 * T - π * C) * BB (bg n) (A + T) + (↑N + 1) * 2 * π * T * (μ + k - C * rho) = T * ((∫ (a : ℝ) in Ioc 0 A, BB (bg n) a) - 2 * π * ∑ x, c x * BB (bg n) (e x) + (↑N + 1) * 2 * π * k) + π * C * (2 * T - π * C) * BB (bg n) (A + T) + (↑N + 1) * 2 * π * T * (μ - C * rho) -/ ring
  linarith
include hf in
lemma lowmain (o:μ) {D:ℕ} {ca da:Fin 2 → μ → Module.End ℝ (Fin D → ℝ)} (car:ED.CAR ca da) (on:∀ a b,∫ y,f a y*f b y=if a=b then 1 else 0)
    (h:μ → μ → ℝ) (hs:∀ a b,h a b=h b a) (A:κ⊕κ → μ → μ → ℝ) (hX:∀ j a b,A (.inl j) a b=1*A (.inl j) b a) (hA:∀ j a b,A (.inr j) a b= -1*A (.inr j) b a) {r r' m S ε:ℝ} (hr:0≤ r') (hε:0<ε) (s0:0< s) (S0:0<S)
    (H1:(LinearMap.toMatrixAlgEquiv' (ED.ham (ED.ef ca da) r h A)).PosSemidef)
    (H2:(LinearMap.toMatrixAlgEquiv' (ED.ham (ED.ef ca da) 0 (fun a b => h a b+r'*if a=b then 1 else 0) A)).PosSemidef)
    (dom:∃ C,∀ a z,|f a z|≤C*G S z) (c e:ι → ℝ) (he:∀ m,0<e m) (g:κ → ι → ℝ) (U:κ → κ → ι → ℝ)
    (HK:∀ k (a:ℝ) (v w:κ → ℝ),0≤a*gh c e k*a+∑ j,a*gh (g j) e k*w j+∑ i,∑ j,v i*gh (U i j) e k*w j+∑ i,v i*ga ε k*v i+∑ i,w i*ga ε k*w i)
    {Ov:μ → μ → Space → ℝ} {P:κ → κ → μ → μ → Space → ℝ} {Q:κ → μ → Space → ℝ} (hS:∀ a c y z,∫ x,f a (x-y)*f c (x-z)=Ov a c (z-y))
    (hP:∀ i j a c,FT (fun z => gs (U i j) e z*Ov a c z) (P i j a c)) (hQ:∀ j a,FT (fun z => gs (g j) (fun m => e m+s) z*f a z) (Q j a))
    (HE:∀ k,∑ a:μ×μ,h a.1 a.2*(fh a.1 k*fh a.2 k)+∑ j,∑ a:μ×μ,A (.inr j) a.1 a.2*(Q j a.1 k*fh a.2 k)+∑ i,∑ j,∑ a:(μ×μ)×μ×μ,(A (.inr j) a.1.1 a.1.2*A (.inl i) a.2.1 a.2.2)*(P i j a.2.1 a.1.1 k*(fh a.2.2 k*fh a.1.2 k))≤2*π^2*‖k‖^2-m) :
    ∃ C,Low c (fun m => e m+s+s) S C (m-r/rho) := by
  obtain ⟨C,dom⟩ := dom
  --> C : ℝ;  dom : ∀ (a : μ) (z : Space), |f a z| ≤ C * G S z
  refine ⟨r'*(Fintype.card μ*C^2)/rho,fun n up φ b T st nb b0 b1 bI hT => ?_⟩
  --> n up : ℕ;  φ : Cf (n + 1) → ℝ;  b : Space → ℝ;  T : ℝ;  st : IsState (n + 1) up φ;  nb : Nice b
  --> b0 : ∀ (x : Space), 0 ≤ b x;  b1 : ∀ (x : Space), b x ≤ rho;  bI : ∫ (x : Space), b x = ↑n + 1
  --> hT : S < T
  --> ⊢ (↑n + 1) * (m - r / rho) ≤ (kinetic φ + ∫ (x : Cf (n + 1)), (∑ m, c m * QQ b x ((fun m => e m + s + s) m)) * φ x ^ 2) + r' * (↑(Fintype.card μ) * C ^ 2) / rho * ((↑n + 1) * rho - ∫ (x : Cf (n + 1)), EB b x T * φ x ^ 2)
  have sm : Sm φ := ⟨st.1,st.2.1⟩
  let ψ : WS n := ⟨φ,sm.n⟩
  have o1 : BW ψ ψ=1 := by simpa [BWe,sq] using st.2.2.2
  have pa (z) : ψ∈ED.Pauli (TZ hf z) (fun i => if i.val<up then (0:Fin 2) else 1) .univ := fun i _ j _ e q a b c d =>
    Subtype.ext (funext (Tpau (u:=fun y => f c (y-z)) (p:=fun y => f d (y-z)) e ((hf a).n.sh z) ((hf b).n.sh z) sm.n (st.2.2.1 i j e (by grind))))
  have ed (z r h hs H) := ED.main o (TZmu hf on z) car BW (fun x => integral_nonneg fun _ => mul_self_nonneg _) (TZad hf z) r h hs A H (pa z)
  --> ed : ∀ (z : Space) (r : ℝ) (h : μ → μ → ℝ), (∀ (a b : μ), h a b = h b a) → (LinearMap.toMatrixAlgEquiv' (ED.ham (ED.ef ca da) r h A)).PosSemidef → ∑ j, (BW ((ED.lin (ED.ew (TZ hf z)) (A j)) ψ)) ((ED.lin (ED.ew (TZ hf z)) (A j)) ψ) ≤ r * (BW ψ) ψ + (BW ψ) ((ED.lin (ED.ew (TZ hf z)) h) ψ)
  simp only [YWe,o1] at ed
  --> ed : ∀ (z : Space) (r : ℝ) (h : μ → μ → ℝ), (∀ (a b : μ), h a b = h b a) → … → ∑ x, (BW (YW hf (A x) ψ z)) (YW hf (A x) ψ z) ≤ r * 1 + (BW ψ) (YW hf h ψ z)
  have Y (A) := nYY hf A ψ
  --> Y : ∀ (A : μ → μ → ℝ), NF (YY hf A ψ)
  have n1 (j) : Nice fun z => BW (YW hf (A j) ψ z) (YW hf (A j) ψ z) := ((Y _).mul (Y _).bd).ir
  have n2 : Nice fun z => BW ψ (YW hf h ψ z) := ((Y _).lmul (sm.n.bd.comp Prod.snd)).ir
  have out := outside S0 hT nb b0 b1 ψ st.2.2.2 ((Nice.sum (s:=.univ) n1).sub n2) (c:=r) (C:=r'*(Fintype.card μ*C^2)) (fun z => by linarith [ed z _ _ hs H1]) (fun z => by
    --> z : Space
    --> ⊢ ∑ i, (BW (YW hf (A i) ψ z)) (YW hf (A i) ψ z) - (BW ψ) (YW hf h ψ z) ≤ r' * (↑(Fintype.card μ) * C ^ 2) * ∫ (x : Cf (n + 1)), ∑ i, G S (z - x i) * ↑ψ x ^ 2
    rw [mul_assoc]; grw [← occle hf S0 dom,ed z _ _ (fun a b => by simp [hs a,eq_comm]) H2]
    --> ⊢ 0 * 1 + (BW ψ) (YW hf (fun a b => h a b + r' * if a = b then 1 else 0) ψ z) - (BW ψ) (YW hf h ψ z) ≤ r' * (BW ψ) (YW hf (fun a b => if a = b then 1 else 0) ψ z)
    simp only [YW,OO,add_smul,mul_smul,Finset.sum_add_distrib,← Finset.smul_sum,LinearMap.add_apply,LinearMap.smul_apply,map_add,map_smul,smul_eq_mul]; /-> ⊢ 0 * 1 + ((BW ψ) (∑ x, (∑ x_1, h x_1.1 x_1.2 • TZ hf z x x_1.1 x_1.2) ψ) + r' * (BW ψ) (∑ x, (∑ x_1, (if x_1.1 = x_1.2 then 1 else 0) • TZ hf z x x_1.1 x_1.2) ψ)) - (BW ψ) (∑ i, (∑ a, h a.1 a.2 • TZ hf z i a.1 a.2) ψ) ≤ r' * (BW ψ) (∑ x, (∑ x_1, (if x_1.1 = x_1.2 then 1 else 0) • TZ hf z x x_1.1 x_1.2) ψ) -/ linarith)
  --> out : rho * ∫ (z : Space), ∑ i, (BW (YW hf (A i) ψ z)) (YW hf (A i) ψ z) - (BW ψ) (YW hf h ψ z) ≤ (r * ∫ (z : Space), b z) + r' * (↑(Fintype.card μ) * C ^ 2) * ((↑n + 1) * rho - ∫ (x : Cf (n + 1)), EB b x T * ↑ψ x ^ 2)
  have ip (A) : ∫ z,BW (YW hf A ψ z) (YW hf A ψ z)=IP (YY hf A ψ) (YY hf A ψ) := (IPs (Y _) (Y _)).symm
  rw [integral_sub (Nice.sum n1).int n2.int,isum n1,bI,← le_div_iff₀' rho0] at out; simp only [ip,Fintype.sum_sum_type] at out
  --> out : ∑ a₁, IP (YY hf (A (Sum.inl a₁)) ψ) (YY hf (A (Sum.inl a₁)) ψ) + ∑ a₂, IP (YY hf (A (Sum.inr a₂)) ψ) (YY hf (A (Sum.inr a₂)) ψ) - ∫ (a : Space), (BW ψ) (YW hf h ψ a) ≤ (r * (↑n + 1) + …) / rho
  have ps := posS hε (nY0 s0 nb ψ) (fun j => Y (A (.inl j))) (fun j => Y (A (.inr j))) (ftgs c he) (fun j => ftgs (g j) he) (fun i j => ftgs (U i j) he) HK
  --> ps : 0 ≤ IP (CV (gs c e) (Y0 s b ψ)) (Y0 s b ψ) + ∑ j, IP (CV (gs (g j) e) (Y0 s b ψ)) (YY hf (A (Sum.inr j)) ψ) + ∑ i, ∑ j, IP (CV (gs (U i j) e) (YY hf (A (Sum.inl i)) ψ)) (YY hf (A (Sum.inr j)) ψ) + ∑ i, IP (YY hf (A (Sum.inl i)) ψ) (YY hf (A (Sum.inl i)) ψ) + ∑ i, IP (YY hf (A (Sum.inr i)) ψ) (YY hf (A (Sum.inr i)) ψ)
  rw [RRterm s0 nb ψ c e he] at ps; simp only [IPs (nCV (ftgs (g _) he).n (nY0 s0 nb ψ)) (Y _),CVY0 s0 nb ψ _ e he] at ps
  --> ps : 0 ≤ ((∫ (x : Cf (n + 1)), (∑ m, c m * QQ b x (e m + s + s)) * ↑ψ x ^ 2) + ∑ x, ∫ (z : Space) (x_1 : Cf (n + 1)), (∑ i, gs (g x) (fun m => e m + s) (z - x_1 i) - cv (gs (g x) e) (cv (G s) b) z) * ↑ψ x_1 * YY hf (A (Sum.inr x)) ψ z x_1) + … + … + …
  have I := ((Hterm hf h ψ).add (.lin 1 fun j => ROterm hf (hA j) ψ (ftgs (g j) fun m => add_pos (he m) s0) ((ftgs (g j) he).n.conv ((nG s0).conv nb)) (hQ j))).add (.lin 1 fun i => .lin 1 fun j => XOterm hf (hX i) (hA j) ψ (ftgs (U i j) he).n hS (hP i j))
  simp only [Pi.one_apply,one_mul] at I
  have := kinN ψ sm st.2.2.2 I.1 HE
  --> this : (OB ψ fun k => ∑ a, h a.1 a.2 * (fh a.1 k * fh a.2 k) + ∑ x, ∑ a, A (Sum.inr x) a.1 a.2 * (Q x a.1 k * fh a.2 k) + ∑ x, ∑ x_1, ∑ a, A (Sum.inr x_1) a.1.1 a.1.2 * A (Sum.inl x) a.2.1 a.2.2 * (P x x_1 a.2.1 a.1.1 k * (fh a.2.2 k * fh a.1.2 k))) ≤ kinetic ↑ψ - (↑n + 1) * m
  rw [← I.2] at this; simp only [ψ] at this ps out; linear_combination this+ps+out
end
noncomputable section
open Real Finset
lemma tayl (K:ℕ) {y:ℝ} (h:0≤y) : |exp (-y)-∑ k∈range K,(-y)^k/k.factorial|≤y^K/K.factorial := by
  induction K generalizing y with
  --> ⊢ |rexp (-y) - ∑ k ∈ range 0, (-y) ^ k / ↑k.factorial| ≤ y ^ 0 / ↑(Nat.factorial 0)
  | zero => simpa
  | succ K ih =>
    --> ih : ∀ {y : ℝ}, 0 ≤ y → |rexp (-y) - ∑ k ∈ range K, (-y) ^ k / ↑k.factorial| ≤ y ^ K / ↑K.factorial
    --> ⊢ |rexp (-y) - ∑ k ∈ range (K + 1), (-y) ^ k / ↑k.factorial| ≤ y ^ (K + 1) / ↑(K + 1).factorial
    have d (k:ℕ) (x:ℝ) : HasDerivAt (fun x:ℝ => x^(k+1)/(k+1).factorial) (x^k/k.factorial) x := by
      refine ((hasDerivAt_pow _ x).div_const _).congr_deriv ?_; simp [Nat.factorial_succ]; /-> ⊢ (↑k + 1) * x ^ k / ((↑k + 1) * ↑k.factorial) = x ^ k / ↑k.factorial -/ field_simp
    have D (x:ℝ) : HasDerivAt (fun y:ℝ => exp (-y)-∑ k∈range (K+1),(-y)^k/k.factorial) (-(exp (-x)-∑ k∈range K,(-x)^k/k.factorial)) x := by
      simp only [sum_range_succ',pow_zero]
      --> ⊢ HasDerivAt (fun y => rexp (-y) - (∑ k ∈ range K, (-y) ^ (k + 1) / ↑(k + 1).factorial + 1 / ↑(Nat.factorial 0))) … x
      refine ((hasDerivAt_neg x).exp.sub ((HasDerivAt.fun_sum fun k _ => (d k (-x)).comp x (hasDerivAt_neg x)).add_const _)).congr_deriv (by simp; /-> ⊢ -rexp (-x) + ∑ x_1 ∈ range K, (-x) ^ x_1 / ↑x_1.factorial = ∑ x_1 ∈ range K, (-x) ^ x_1 / ↑x_1.factorial - rexp (-x) -/ ring)
    exact image_norm_le_of_norm_deriv_right_le_deriv_boundary (a:=0) (b:=y) (by fun_prop) (fun x _ => (D x).hasDerivWithinAt) (by simp [sum_range_succ']) (d K) (fun x h => by rw [norm_neg]; exact ih h.1) ⟨h,le_rfl⟩
lemma pw2 {s:ℝ} (h:|s|≤1) (k:ℕ) : ∃ d:ℝ,|d|≤k ∧ ∀ t,|t|≤1 → |t^k-s^k-d*(t-s)|≤(k:ℝ)^2*(t-s)^2 := by
  induction k with
  --> ⊢ ∃ d, |d| ≤ ↑0 ∧ ∀ (t : ℝ), |t| ≤ 1 → |t ^ 0 - s ^ 0 - d * (t - s)| ≤ ↑0 ^ 2 * (t - s) ^ 2
  | zero => exact ⟨0,by simp⟩
  | succ k ih =>
    --> ih : ∃ d, |d| ≤ ↑k ∧ ∀ (t : ℝ), |t| ≤ 1 → |t ^ k - s ^ k - d * (t - s)| ≤ ↑k ^ 2 * (t - s) ^ 2
    --> ⊢ ∃ d, |d| ≤ ↑(k + 1) ∧ ∀ (t : ℝ), |t| ≤ 1 → |t ^ (k + 1) - s ^ (k + 1) - d * (t - s)| ≤ ↑(k + 1) ^ 2 * (t - s) ^ 2
    obtain ⟨d,a,b⟩ := ih
    --> d : ℝ;  a : |d| ≤ ↑k;  b : ∀ (t : ℝ), |t| ≤ 1 → |t ^ k - s ^ k - d * (t - s)| ≤ ↑k ^ 2 * (t - s) ^ 2
    refine ⟨d*s+s^k,by grw [abs_add_le,abs_mul,abs_pow,a,h]; simp,fun t ht => ?_⟩
    --> t : ℝ;  ht : |t| ≤ 1
    --> ⊢ |t ^ (k + 1) - s ^ (k + 1) - (d * s + s ^ k) * (t - s)| ≤ ↑(k + 1) ^ 2 * (t - s) ^ 2
    rw [show t^(k+1)-s^(k+1)-(d*s+s^k)*(t-s)=t*(t^k-s^k-d*(t-s))+d*(t-s)^2 by ring]
    --> ⊢ |t * (t ^ k - s ^ k - d * (t - s)) + d * (t - s) ^ 2| ≤ ↑(k + 1) ^ 2 * (t - s) ^ 2
    grw [abs_add_le,abs_mul,abs_mul,b t ht,ht,a,abs_sq]; push_cast; /-> ⊢ 1 * (↑k ^ 2 * (t - s) ^ 2) + ↑k * (t - s) ^ 2 ≤ (↑k + 1) ^ 2 * (t - s) ^ 2 -/ nlinarith [sq_nonneg (t-s),k.cast_nonneg (α:=ℝ)]
lemma grid (c:ℕ → ℝ) (K G:ℕ) (g:0<G) {s:ℝ} (h0:0≤ s) (h1:s<1) : ∃ g<G+1,∑ k∈range K,c k*((g:ℝ)/G)^k≤∑ k∈range K,c k*s^k+(∑ k∈range K,|c k| *(k:ℝ)^2)/(G:ℝ)^2 := by
  choose d _ hd using pw2 (s:=s) (by rw [abs_of_nonneg h0]; /-> ⊢ s ≤ 1 -/ exact h1.le)
  --> d : ℕ → ℝ;  h✝ : ∀ (k : ℕ), |d k| ≤ ↑k
  --> hd : ∀ (k : ℕ) (t : ℝ), |t| ≤ 1 → |t ^ k - s ^ k - d k * (t - s)| ≤ ↑k ^ 2 * (t - s) ^ 2
  have p : (0:ℝ)<G := by positivity
  obtain ⟨j,a,b,e⟩ : ∃ j:ℕ,j≤G ∧ |j-s*G|≤1 ∧ (∑ k∈range K,c k*d k)*(j-s*G)≤0 := by
    have a := Nat.floor_le (mul_nonneg h0 p.le); have b := Nat.lt_floor_add_one (s*G)
    --> a : ↑⌊s * ↑G⌋₊ ≤ s * ↑G;  b : s * ↑G < ↑⌊s * ↑G⌋₊ + 1
    have e : ⌊s*G⌋₊<G := (Nat.floor_lt (by positivity)).2 (by nlinarith)
    rcases le_total 0 (∑ k∈range K,c k*d k) with q|q
    --> q : 0 ≤ ∑ k ∈ range K, c k * d k
    · exact ⟨_,e.le,abs_le.2 ⟨by linarith,by linarith⟩,by nlinarith⟩
    --> q : ∑ k ∈ range K, c k * d k ≤ 0
    · refine ⟨_+1,e,abs_le.2 ⟨?_,?_⟩,?_⟩ <;> push_cast <;> nlinarith
  refine ⟨j,by omega,?_⟩
  --> ⊢ ∑ k ∈ range K, c k * (↑j / ↑G) ^ k ≤ ∑ k ∈ range K, c k * s ^ k + (∑ k ∈ range K, |c k| * ↑k ^ 2) / ↑G ^ 2
  have q : j/G-s=(j-s*G)/G := by field_simp
  have r : ∑ k∈range K,c k*(((j:ℝ)/G)^k-s^k-d k*(j/G-s))≤(∑ k∈range K,|c k| *(k:ℝ)^2)/(G:ℝ)^2 := by
    rw [sum_div]; refine sum_le_sum fun k _ => (le_abs_self _).trans ?_
    --> k : ℕ;  x✝ : k ∈ range K
    --> ⊢ |c k * ((↑j / ↑G) ^ k - s ^ k - d k * (↑j / ↑G - s))| ≤ |c k| * ↑k ^ 2 / ↑G ^ 2
    grw [abs_mul,hd k _ (by rw [abs_of_nonneg (by positivity),div_le_one p]; exact_mod_cast a),q,div_pow,← sq_abs (_-_),b]; apply le_of_eq; /-> ⊢ |c k| * (↑k ^ 2 * (1 ^ 2 / ↑G ^ 2)) = |c k| * ↑k ^ 2 / ↑G ^ 2 -/ ring
  rw [q] at r; simp only [mul_sub,sum_sub_distrib,← mul_assoc,← sum_mul] at r
  --> r : ∑ x ∈ range K, c x * (↑j / ↑G) ^ x - ∑ x ∈ range K, c x * s ^ x - (∑ i ∈ range K, c i * d i) * ((↑j - s * ↑G) / ↑G) ≤ …
  have := div_nonpos_of_nonpos_of_nonneg e p.le
  --> this : (∑ k ∈ range K, c k * d k) * (↑j - s * ↑G) / ↑G ≤ 0
  linear_combination r+this
def qf (d:ℕ) (v:ℕ → ℝ) (M:ℕ → ℕ → ℝ) := ∑ i∈range d,∑ j∈range d,v i*M i j*v j
lemma qsum (d v n) (C:ℕ → ℕ → ℕ → ℝ) : qf d v (fun i j => ∑ m∈range n,C m i j)=∑ m∈range n,qf d v (C m) := by
  simp only [qf,mul_sum,sum_mul]; rw [eq_comm,sum_comm]; sc i; /-> i : ℕ;  x✝ : i ∈ range d  ⊢ ∑ x ∈ range n, ∑ j ∈ range d, v i * C x i j * v j = ∑ x ∈ range d, ∑ i_1 ∈ range n, v i * C i_1 i x * v x -/ exact sum_comm
lemma qmul (d v r) (C:ℕ → ℕ → ℝ) : qf d v (fun i j => C i j*r)=qf d v C*r := by simp only [qf,sum_mul]; sc i; sc j; /-> i : ℕ;  x✝¹ : i ∈ range d;  j : ℕ;  x✝ : j ∈ range d  ⊢ v i * (C i j * r) * v j = v i * C i j * v j * r -/ ring
lemma qabs (d v C) : |qf d v C|≤(∑ i∈range d,v i^2)*∑ i∈range d,∑ j∈range d,|C i j| := by
  grw [qf,abs_sum_le_sum_abs,mul_sum]; gcongr with i hi; grw [abs_sum_le_sum_abs,mul_sum]; gcongr with j hj
  --> i : ℕ;  hi : i ∈ range d;  j : ℕ;  hj : j ∈ range d
  --> ⊢ |v i * C i j * v j| ≤ (∑ i ∈ range d, v i ^ 2) * |C i j|
  rw [mul_right_comm,abs_mul]; gcongr
  --> ⊢ |v i * v j| ≤ ∑ i ∈ range d, v i ^ 2
  have a := single_le_sum (fun i _ => sq_nonneg (v i)) hi; have b := single_le_sum (fun i _ => sq_nonneg (v i)) hj
  --> a : v i ^ 2 ≤ ∑ x ∈ range d, v x ^ 2;  b : v j ^ 2 ≤ ∑ x ∈ range d, v x ^ 2
  rw [abs_le]; /-> ⊢ -∑ i ∈ range d, v i ^ 2 ≤ v i * v j ∧ v i * v j ≤ ∑ i ∈ range d, v i ^ 2 -/ constructor <;> nlinarith [sq_nonneg (v i+v j),sq_nonneg (v i-v j)]
lemma qpsd {d r} {C:ℕ → ℕ → ℝ} (h:Numerics.psd d fun i j => C i j-if i=j then r else 0) (v:ℕ → ℝ) : (∑ i∈range d,v i^2)*r≤qf d v C := by
  have := h v; simp only [mul_sub,sub_mul,sum_sub_distrib,sub_nonneg] at this
  --> this : ∑ x ∈ range d, ∑ x_1 ∈ range d, (v x * if x = x_1 then r else 0) * v x_1 ≤ ∑ x ∈ range d, ∑ x_1 ∈ range d, v x * C x x_1 * v x_1
  refine le_of_eq_of_le ?_ this; rw [sum_mul]; sc i; simp_all; /-> i : ℕ;  this : ∑ x ∈ range d, v x * r * v x ≤ ∑ x ∈ range d, ∑ x_1 ∈ range d, v x * C x x_1 * v x_1;  x✝ : i < d  ⊢ v i ^ 2 * r = v i * r * v i -/ ring
lemma chk (n d B K G:ℕ) (C:ℕ → ℕ → ℕ → ℝ) (E X:ℕ → ℝ) (W:ℕ → ℕ → ℝ) (T:ℕ → ℕ → ℕ → ℕ → ℝ) (R:ℕ → ℝ)
    (H:X 0=0 ∧ 0<G ∧ 0<n ∧ (∀ m<n-1,E 0≤E (m+1)) ∧ (∀ b<B,∀ g<G+1,Numerics.psd d fun i j => ∑ k∈range K,T b k i j*((g:ℝ)/G)^k-if i=j then R b else 0) ∧
      Numerics.psd d fun i j => C 0 i j-if i=j then ∑ m∈range (n-1),(∑ k∈range d,∑ l∈range d,|C (m+1) k l|)*W B (m+1) else 0)
    (hW:∀ b m,W b m=exp (-(E m-E 0)*X b))
    (hT:∀ b k,T b k=fun i j => (∑ m∈range n,C m i j*W b m*(E m-E 0)^k)*((-(X (b+1)-X b))^k/k.factorial))
    (hR:∀ b,R b=(∑ m∈range n,(∑ i∈range d,∑ j∈range d,|C m i j|)*W b m*(E m-E 0)^K)*((X (b+1)-X b)^K/K.factorial)+(∑ k∈range K,(∑ i∈range d,∑ j∈range d,|T b k i j|)*(k:ℝ)^2)/(G:ℝ)^2)
    (x:ℝ) (hx:0≤x) (v) : 0≤qf d v fun i j => ∑ m∈range n,C m i j*exp (-E m*x) := by
  obtain ⟨x0,g0,n0,e0,H,Ht⟩ := H
  --> x0 : X 0 = 0;  g0 : 0 < G;  n0 : 0 < n;  e0 : ∀ m < n - 1, E 0 ≤ E (m + 1)
  --> H : ∀ b < B, ∀ g < G + 1, Numerics.psd d fun i j => ∑ k ∈ range K, T b k i j * (↑g / ↑G) ^ k - if i = j then R b else 0
  --> Ht : Numerics.psd d fun i j => C 0 i j - if i = j then ∑ m ∈ range (n - 1), (∑ k ∈ range d, ∑ l ∈ range d, |C (m + 1) k l|) * W B (m + 1) else 0
  simp only [qsum,qmul]
  --> ⊢ 0 ≤ ∑ x_1 ∈ range n, qf d v (C x_1) * rexp (-E x_1 * x)
  suffices 0≤∑ m∈range n,qf d v (C m)*exp (-(E m-E 0)*x) by
    --> this : 0 ≤ ∑ m ∈ range n, qf d v (C m) * rexp (-(E m - E 0) * x)
    refine (mul_nonneg this (exp_nonneg (-E 0*x))).trans_eq ?_; rw [sum_mul]; sc m; rw [mul_assoc,← exp_add]; /-> m : ℕ;  x✝ : m ∈ range n  ⊢ qf d v (C m) * rexp (-(E m - E 0) * x + -E 0 * x) = qf d v (C m) * rexp (-E m * x) -/ ring_nf
  rcases le_or_gt (X B) x with h|h
  --> h : X B ≤ x
  · obtain ⟨n,rfl⟩ := Nat.exists_eq_add_one.2 n0
    --> hT : ∀ (b k : ℕ), T b k = fun i j => (∑ m ∈ range (n + 1), C m i j * W b m * (E m - E 0) ^ k) * …
    --> hR : ∀ (b : ℕ), R b = (∑ m ∈ range (n + 1), …) * … + …;  n0 : 0 < n + 1
    --> e0 : ∀ m < n + 1 - 1, E 0 ≤ E (m + 1)
    --> Ht : Numerics.psd d fun i j => C 0 i j - if i = j then ∑ m ∈ range (n + 1 - 1), … else 0
    --> ⊢ 0 ≤ ∑ m ∈ range (n + 1), qf d v (C m) * rexp (-(E m - E 0) * x)
    rw [sum_range_succ']; simp only [sub_self,neg_zero,zero_mul,exp_zero,mul_one]
    --> ⊢ 0 ≤ ∑ k ∈ range n, qf d v (C (k + 1)) * rexp (-(E (k + 1) - E 0) * x) + qf d v (C 0)
    grw [← qpsd Ht v,mul_sum,Nat.add_sub_cancel,← sum_add_distrib]; refine sum_nonneg fun m hm => ?_
    --> m : ℕ;  hm : m ∈ range n
    --> ⊢ 0 ≤ qf d v (C (m + 1)) * rexp (-(E (m + 1) - E 0) * x) + (∑ i ∈ range d, v i ^ 2) * ((∑ k ∈ range d, ∑ l ∈ range d, |C (m + 1) k l|) * W B (m + 1))
    have := e0 m (by simpa using hm)
    --> this : E 0 ≤ E (m + 1)
    have l : exp (-(E (m+1)-E 0)*x)≤exp (-(E (m+1)-E 0)*X B) := exp_le_exp.2 (by nlinarith)
    rw [hW,← mul_assoc]; grw [← qabs,← l,← neg_le_abs]; /-> ⊢ 0 ≤ qf d v (C (m + 1)) * rexp (-(E (m + 1) - E 0) * x) + -qf d v (C (m + 1)) * rexp (-(E (m + 1) - E 0) * x) -/ simp
  --> h : x < X B
  obtain ⟨b,hb,l,u⟩ : ∃ b<B,X b≤x ∧ x<X (b+1) := by
    clear * - h x0 hx; induction B with
    --> h : x < X 0  ⊢ ∃ b < 0, X b ≤ x ∧ x < X (b + 1)
    | zero => linarith
    --> ih : x < X B → ∃ b < B, X b ≤ x ∧ x < X (b + 1);  h : x < X (B + 1)
    --> ⊢ ∃ b < B + 1, X b ≤ x ∧ x < X (b + 1)
    | succ B ih => grind
  have p : 0<X (b+1)-X b := by linarith
  obtain ⟨g,hg,r⟩ := grid (fun k => qf d v (T b k)) K G g0 (s:=(x-X b)/(X (b+1)-X b)) (div_nonneg (by linarith) p.le) ((div_lt_one p).2 (by linarith))
  --> g : ℕ;  hg : g < G + 1
  --> r : ∑ k ∈ range K, qf d v (T b k) * (↑g / ↑G) ^ k ≤ ∑ k ∈ range K, qf d v (T b k) * ((x - X b) / (X (b + 1) - X b)) ^ k + (∑ k ∈ range K, |qf d v (T b k)| * ↑k ^ 2) / ↑G ^ 2
  have P := qpsd (H b hb g hg) v; simp only [qsum,qmul] at P
  --> P : (∑ i ∈ range d, v i ^ 2) * R b ≤ ∑ x ∈ range K, qf d v (T b x) * (↑g / ↑G) ^ x
  have a : ∑ k∈range K,|qf d v (T b k)| *(k:ℝ)^2≤(∑ i∈range d,v i^2)*∑ k∈range K,(∑ i∈range d,∑ j∈range d,|T b k i j|)*(k:ℝ)^2 := by
    rw [mul_sum]; refine sum_le_sum fun k _ => ?_; /-> k : ℕ;  x✝ : k ∈ range K  ⊢ |qf d v (T b k)| * ↑k ^ 2 ≤ (∑ i ∈ range d, v i ^ 2) * ((∑ i ∈ range d, ∑ j ∈ range d, |T b k i j|) * ↑k ^ 2) -/ grw [qabs,mul_assoc]
  grw [r,a,hR,mul_add,← mul_div_assoc _ _ ((G:ℝ)^2),add_le_add_iff_right,← sub_nonneg] at P
  --> P : 0 ≤ ∑ k ∈ range K, qf d v (T b k) * ((x - X b) / (X (b + 1) - X b)) ^ k - (∑ i ∈ range d, v i ^ 2) * ((∑ m ∈ range n, (∑ i ∈ range d, ∑ j ∈ range d, |C m i j|) * W b m * (E m - E 0) ^ K) * ((X (b + 1) - X b) ^ K / ↑K.factorial))
  refine P.trans ?_
  --> ⊢ ∑ k ∈ range K, qf d v (T b k) * ((x - X b) / (X (b + 1) - X b)) ^ k - (∑ i ∈ range d, v i ^ 2) * ((∑ m ∈ range n, (∑ i ∈ range d, ∑ j ∈ range d, |C m i j|) * W b m * (E m - E 0) ^ K) * ((X (b + 1) - X b) ^ K / ↑K.factorial)) ≤ …
  generalize hV : ∑ i∈range d,v i^2=V
  --> V : ℝ;  hV : ∑ i ∈ range d, v i ^ 2 = V
  --> ⊢ ∑ k ∈ range K, qf d v (T b k) * ((x - X b) / (X (b + 1) - X b)) ^ k - V * ((∑ m ∈ range n, (∑ i ∈ range d, ∑ j ∈ range d, |C m i j|) * W b m * (E m - E 0) ^ K) * ((X (b + 1) - X b) ^ K / ↑K.factorial)) ≤ ∑ m ∈ range n, qf d v (C m) * rexp (-(E m - E 0) * x)
  simp only [hT,qmul,qsum,sum_mul (range n)]; rw [sum_comm,mul_sum,← sum_sub_distrib]; refine sum_le_sum fun m hm => ?_
  --> m : ℕ;  hm : m ∈ range n
  --> ⊢ ∑ x_1 ∈ range K, qf d v (C m) * W b m * (E m - E 0) ^ x_1 * ((-(X (b + 1) - X b)) ^ x_1 / ↑x_1.factorial) * ((x - X b) / (X (b + 1) - X b)) ^ x_1 - V * (… * …) ≤ …
  have e : 0≤E m-E 0 := by cases m with | zero => simp | succ m => exact sub_nonneg.2 (e0 m (by grind))
  have t := tayl K (mul_nonneg e (sub_nonneg.2 l))
  --> t : |rexp (-((E m - E 0) * (x - X b))) - ∑ k ∈ range K, (-((E m - E 0) * (x - X b))) ^ k / ↑k.factorial| ≤ ((E m - E 0) * (x - X b)) ^ K / ↑K.factorial
  have t := t.trans (show _≤((E m-E 0)*(X (b+1)-X b))^K/K.factorial by have := sub_nonneg.2 l; /-> this : 0 ≤ x - X b -/ gcongr)
  --> t : … ≤ ((E m - E 0) * (X (b + 1) - X b)) ^ K / ↑K.factorial
  have q := mul_le_mul (qabs d v (C m)) t (abs_nonneg _) (by positivity)
  --> q : |qf d v (C m)| * |rexp (-((E m - E 0) * (x - X b))) - ∑ k ∈ range K, (-((E m - E 0) * (x - X b))) ^ k / ↑k.factorial| ≤ ((∑ i ∈ range d, v i ^ 2) * ∑ i ∈ range d, ∑ j ∈ range d, |C m i j|) * (((E m - E 0) * (X (b + 1) - X b)) ^ K / ↑K.factorial)
  rw [← abs_mul,hV] at q
  --> q : |qf d v (C m) * (rexp (-((E m - E 0) * (x - X b))) - …)| ≤ (V * …) * …
  have q := mul_le_mul_of_nonneg_left (abs_le.1 q).1 (hW b m ▸ exp_nonneg _ : 0≤W b m)
  --> q : W b m * -(… * …) ≤ W b m * (qf d v (C m) * (rexp (-((E m - E 0) * (x - X b))) - ∑ k ∈ range K, (-((E m - E 0) * (x - X b))) ^ k / ↑k.factorial))
  rw [show exp (-(E m-E 0)*x)=W b m*exp (-((E m-E 0)*(x-X b))) by rw [hW,← exp_add]; /-> ⊢ rexp (-(E m - E 0) * x) = rexp (-(E m - E 0) * X b + -((E m - E 0) * (x - X b))) -/ ring_nf]
  --> ⊢ … ≤ qf d v (C m) * (W b m * rexp (-((E m - E 0) * (x - X b))))
  rw [sum_congr rfl (g:=fun k => qf d v (C m)*W b m*((-((E m-E 0)*(x-X b)))^k/k.factorial)),← mul_sum]
  --> ⊢ qf d v (C m) * W b m * ∑ i ∈ range K, (-((E m - E 0) * (x - X b))) ^ i / ↑i.factorial - … ≤ …
  · rw [mul_pow] at q; /-> q : W b m * -(… * ((E m - E 0) ^ K * (X (b + 1) - X b) ^ K / ↑K.factorial)) ≤ … -/ linear_combination q
  --> ⊢ ∀ x_1 ∈ range K, … = qf d v (C m) * W b m * ((-((E m - E 0) * (x - X b))) ^ x_1 / ↑x_1.factorial)
  intro k _; rw [neg_pow,neg_pow (_*_),div_pow,mul_pow]; /-> k : ℕ;  a✝ : k ∈ range K  ⊢ qf d v (C m) * W b m * (E m - E 0) ^ k * ((-1) ^ k * (X (b + 1) - X b) ^ k / ↑k.factorial) * ((x - X b) ^ k / (X (b + 1) - X b) ^ k) = qf d v (C m) * W b m * ((-1) ^ k * ((E m - E 0) ^ k * (x - X b) ^ k) / ↑k.factorial) -/ field_simp
lemma gram (M:ℕ) (G L:ℕ → ℕ → ℝ) (s:∀ a b,G a b=G b a) (p:∀ a<M,0<qf M (L a) G)
    (h:∀ a,∃ r v:ℕ → ℝ,(v=fun k => r k-∑ b∈range a,(∑ m∈range M,∑ n∈range M,r m*G m n*L b n)*L b k) ∧ L a=fun i => v i/√(qf M v G)) (a b:Fin M) :
    ∑ m∈range M,∑ n∈range M,L a m*G m n*L b n=if a=b then 1 else 0 := by
  let B (u v:ℕ → ℝ) := ∑ m∈range M,∑ n∈range M,u m*G m n*v n
  have S (u v) : B u v=B v u := by simp only [B]; rw [sum_comm]; sc m; sc n; rw [s]; /-> m : ℕ;  x✝¹ : m ∈ range M;  n : ℕ;  x✝ : n ∈ range M  ⊢ u n * G m n * v m = v m * G m n * u n -/ ring
  have D (u v:ℕ → ℝ) (c) : B (fun i => u i/c) v=B u v/c := by simp only [B,sum_div]; sc m; sc n; /-> m : ℕ;  x✝¹ : m ∈ range M;  n : ℕ;  x✝ : n ∈ range M  ⊢ u m / c * G m n * v n = u m * G m n * v n / c -/ ring
  have one (a) (l:a<M) : B (L a) (L a)=1 := by
    obtain ⟨r,v,-,e⟩ := h a
    --> r v : ℕ → ℝ;  e : L a = fun i => v i / √(qf M v G)
    have q : 0<B (L a) (L a) := p a l
    rw [e,D,S,D,div_div] at q ⊢; change _/(√(B v v)*√(B v v))=1
    --> q : 0 < B v v / (√(qf M v G) * √(qf M v G))  ⊢ B v v / (√(B v v) * √(B v v)) = 1
    have : 0<B v v := by by_contra! k; /-> k : B v v ≤ 0  ⊢ False -/ exact q.not_ge (div_nonpos_of_nonpos_of_nonneg k (by positivity))
    rw [mul_self_sqrt this.le,div_self this.ne']
  have z (a) : a<M → ∀ b<a,B (L a) (L b)=0 := by
    induction a using Nat.strong_induction_on with | _ a ih =>
    --> ih : ∀ m < a, m < M → ∀ b < m, B (L m) (L b) = 0
    intro l b k
    --> l : a < M;  b : ℕ;  k : b < a
    obtain ⟨r,v,f,e⟩ := h a
    --> r v : ℕ → ℝ
    --> f : v = fun k => r k - ∑ b ∈ range a, (∑ m ∈ range M, ∑ n ∈ range M, r m * G m n * L b n) * L b k
    --> e : L a = fun i => v i / √(qf M v G)
    have : B v (L b)=B r (L b)-∑ c∈range a,B r (L c)*B (L c) (L b) := by
      have f : v=fun k => r k-∑ b∈range a,B r (L b)*L b k := f
      rw [f]; generalize hh : B r=w; nth_rw 1 [show w (L b)=B r (L b) by rw [hh]]
      --> w : (ℕ → ℝ) → ℝ;  hh : B r = w
      --> ⊢ B (fun k => r k - ∑ b ∈ range a, w (L b) * L b k) (L b) = B r (L b) - ∑ c ∈ range a, w (L c) * B (L c) (L b)
      simp only [B,sub_mul,sum_sub_distrib,sum_mul,mul_sum,mul_assoc]; congr 1; rw [eq_comm,sum_comm]; sc m; /-> m : ℕ;  x✝ : m ∈ range M  ⊢ ∑ x ∈ range a, ∑ i ∈ range M, w (L x) * (L x m * (G m i * L b i)) = ∑ x ∈ range M, ∑ x_1 ∈ range a, w (L x_1) * (L x_1 m * (G m x * L b x)) -/ exact sum_comm
    rw [e,D,this,sum_eq_single_of_mem b (mem_range.2 k),one b (by omega)]; /-> ⊢ (B r (L b) - B r (L b) * 1) / √(qf M v G) = 0 -/ simp
    --> ⊢ ∀ b_1 ∈ range a, b_1 ≠ b → B r (L b_1) * B (L b_1) (L b) = 0
    intro c hc n; rw [mem_range] at hc; rcases n.lt_or_gt with q|q
    --> c : ℕ;  hc : c < a;  n : c ≠ b;  q : c < b  ⊢ B r (L c) * B (L c) (L b) = 0
    · rw [S (L c),ih b k (by omega) c q,mul_zero]
    --> c : ℕ;  hc : c < a;  n : c ≠ b;  q : b < c  ⊢ B r (L c) * B (L c) (L b) = 0
    · rw [ih c hc (by omega) b q,mul_zero]
  change B _ _=_
  --> ⊢ B (L ↑a) (L ↑b) = if a = b then 1 else 0
  rcases lt_trichotomy a b with q|rfl|q
  --> q : a < b
  · rw [S,z b b.2 a q,if_neg q.ne]
  --> ⊢ B (L ↑a) (L ↑a) = if a = a then 1 else 0
  · simp [one]
  --> q : b < a
  · rw [z a a.2 b q,if_neg q.ne']
lemma sapp (a b:ℕ) (f g e h:ℕ → ℝ) (x:ℝ) : ∑ m∈range (a+b),(if m<a then f m else g m)*exp (-(if m<a then e m else h m)*x)=∑ m∈range a,f m*exp (-e m*x)+∑ m∈range b,g (a+m)*exp (-h (a+m)*x) := by
  simp [sum_range_add]; sc m; /-> m : ℕ;  x✝ : m ∈ range a  ⊢ (if m < a then f m * rexp (-if m < a then e m * x else h m * x) else g m * rexp (-if m < a then e m * x else h m * x)) = f m * rexp (-(e m * x)) -/ simp_all
lemma smul2 (a b:ℕ) (f:ℕ → ℕ → ℝ) : ∑ m∈range (a*b),f (m/b) (m%b)=∑ i∈range a,∑ j∈range b,f i j := by
  simp only [sum_range]; rw [← Fintype.sum_prod_type']; exact Fintype.sum_equiv finProdFinEquiv.symm _ _ fun _ => rfl
lemma smul3 (a b:ℕ) (f e:ℕ → ℕ → ℕ → ℝ) (x:ℝ) : ∑ m∈range (a*b*b),-f (m/b/b) (m/b%b) (m%b)*exp (-e (m/b/b) (m/b%b) (m%b)*x)= -∑ i:Fin a,∑ j:Fin b,∑ k:Fin b,f i j k*exp (-e i j k*x) := by
  rw [smul2 _ _ fun m k => -f (m/b) (m%b) k*exp (-e (m/b) (m%b) k*x),smul2 _ _ fun i j => ∑ k∈range b,-f i j k*exp (-e i j k*x)]; /-> ⊢ ∑ i ∈ range a, ∑ j ∈ range b, ∑ k ∈ range b, -f i j k * rexp (-e i j k * x) = … -/ simp [sum_range]
end
noncomputable section
open Real Finset MeasureTheory Numerics
lemma quad {u h:ℝ} (u0:0<u) (h0:0<h) (n:ℕ) {z:Space} (z0:z≠0) : ∑ m∈range n,2*√π^3*h*exp (-(π^2*((u+m*h)^2+(u+m*h)*h+h^2/3))*‖z‖^2)≤∫ a in Set.Ioc 0 ((1/u)^2),G a z := by
  let c := π^2*‖z‖^2
  have l : u≤u+n*h := by simp; /-> ⊢ 0 ≤ ↑n * h -/ positivity
  trans ∫ t in u..u+n*h,2*√π^3*exp (-c*t^2)
  --> ⊢ … ≤ ∫ (t : ℝ) in u..u + ↑n * h, 2 * √π ^ 3 * rexp (-c * t ^ 2)
  · have := intervalIntegral.sum_integral_adjacent_intervals (μ:=volume) (a:=fun m:ℕ => u+m*h) (n:=n) (f:=fun t => 2*√π^3*exp (-c*t^2)) fun _ _ => Continuous.intervalIntegrable (by fun_prop) ..
    --> this : ∑ k ∈ range n, ∫ (x : ℝ) in u + ↑k * h..u + ↑(k + 1) * h, 2 * √π ^ 3 * rexp (-c * x ^ 2) = ∫ (x : ℝ) in u + ↑0 * h..u + ↑n * h, 2 * √π ^ 3 * rexp (-c * x ^ 2)
    simp only [Nat.cast_zero,zero_mul,add_zero] at this; rw [← this]; refine sum_le_sum fun m _ => ?_
    --> this : … = ∫ (x : ℝ) in u..u + ↑n * h, 2 * √π ^ 3 * rexp (-c * x ^ 2);  m : ℕ;  x✝ : m ∈ range n
    --> ⊢ … ≤ ∫ (x : ℝ) in u + ↑m * h..u + ↑(m + 1) * h, 2 * √π ^ 3 * rexp (-c * x ^ 2)
    set y := -(π^2*((u+m*h)^2+(u+m*h)*h+h^2/3))*‖z‖^2 with hy
    --> ⊢ 2 * √π ^ 3 * h * rexp y ≤ ∫ (x : ℝ) in u + ↑m * h..u + ↑(m + 1) * h, 2 * √π ^ 3 * rexp (-c * x ^ 2)
    refine le_of_eq_of_le ?_ (intervalIntegral.integral_mono (f:=fun t => 2*√π^3*(exp y*(-c*t^2+(1-y)))) (by push_cast; linarith) (Continuous.intervalIntegrable (by fun_prop) ..) (Continuous.intervalIntegrable (by fun_prop) ..) fun t => ?_)
    --> ⊢ 2 * √π ^ 3 * h * rexp y = ∫ (u : ℝ) in u + ↑m * h..u + ↑(m + 1) * h, 2 * √π ^ 3 * (rexp y * (-c * u ^ 2 + (1 - y)))
    · simp only [intervalIntegral.integral_const_mul]; rw [intervalIntegral.integral_add (Continuous.intervalIntegrable (by fun_prop) ..) (by simp)]; generalize exp y=w; simp [hy,c]; /-> w : ℝ  ⊢ 2 * √π ^ 3 * h * w = 2 * √π ^ 3 * (w * (-(π ^ 2 * ‖z‖ ^ 2 * (((u + (↑m + 1) * h) ^ 3 - (u + ↑m * h) ^ 3) / (2 + 1))) + ((↑m + 1) * h - ↑m * h + π ^ 2 * ((u + ↑m * h) ^ 2 + (u + ↑m * h) * h + h ^ 2 / 3) * (((↑m + 1) * h - ↑m * h) * ‖z‖ ^ 2)))) -/ ring
    --> t : ℝ  ⊢ (fun t => 2 * √π ^ 3 * (rexp y * (-c * t ^ 2 + (1 - y)))) t ≤ 2 * √π ^ 3 * rexp (-c * t ^ 2)
    · dsimp only; gcongr; rw [← le_div_iff₀' (exp_pos _),← exp_sub]; /-> ⊢ -c * t ^ 2 + (1 - y) ≤ rexp (-c * t ^ 2 - y) -/ linarith [add_one_le_exp (-c*t^2-y)]
  --> ⊢ ∫ (t : ℝ) in u..u + ↑n * h, 2 * √π ^ 3 * rexp (-c * t ^ 2) ≤ ∫ (a : ℝ) in Set.Ioc 0 ((1 / u) ^ 2), G a z
  refine le_of_eq_of_le ?_ (setIntegral_mono_set (s:=(fun t:ℝ => (1/t)^2) '' Set.Ioc u (u+n*h)) ((heati z0).mono_set Set.Ioc_subset_Ioi_self) (.of_forall fun a => G0 ..) (.of_forall ?_))
  --> ⊢ … = ∫ (x : ℝ) in (fun t => (1 / t) ^ 2) '' Set.Ioc u (u + ↑n * h), G x z
  · rw [intervalIntegral.integral_of_le l,integral_image_eq_integral_abs_deriv_smul measurableSet_Ioc (f':=fun t => -2/t^3)]
    --> ⊢ ∫ (x : ℝ) in Set.Ioc u (u + ↑n * h), 2 * √π ^ 3 * rexp (-c * x ^ 2) ∂volume = ∫ (x : ℝ) in Set.Ioc u (u + ↑n * h), |-2 / x ^ 3| • G ((1 / x) ^ 2) z
    · refine setIntegral_congr_fun measurableSet_Ioc fun t k => ?_
      --> t : ℝ;  k : t ∈ Set.Ioc u (u + ↑n * h)
      --> ⊢ 2 * √π ^ 3 * rexp (-c * t ^ 2) = |-2 / t ^ 3| • G ((1 / t) ^ 2) z
      have p := u0.trans k.1
      --> p : 0 < t
      simp [G,gn,ga,c,abs_div,abs_of_pos p,sqrt_sq p.le,sqrt_mul pi_pos.le]; /-> ⊢ 2 * √π ^ 3 * rexp (-(π ^ 2 * ‖z‖ ^ 2 * t ^ 2)) = 2 / t ^ 3 * ((√π * t) ^ 3 * rexp (-(π ^ 2 * t ^ 2 * ‖z‖ ^ 2))) -/ field_simp
    --> ⊢ ∀ x ∈ Set.Ioc u (u + ↑n * h), HasDerivWithinAt (fun t => (1 / t) ^ 2) (-2 / x ^ 3) (Set.Ioc u (u + ↑n * h)) x
    · intro t k; have p := u0.trans k.1
      --> t : ℝ;  k : t ∈ Set.Ioc u (u + ↑n * h);  p : 0 < t
      --> ⊢ HasDerivWithinAt (fun t => (1 / t) ^ 2) (-2 / t ^ 3) (Set.Ioc u (u + ↑n * h)) t
      refine ((((hasDerivAt_const t 1).fun_div (hasDerivAt_id' t) p.ne').fun_pow 2).congr_deriv ?_).hasDerivWithinAt; simp; /-> ⊢ 2 * t⁻¹ * (-1 / t ^ 2) = -2 / t ^ 3 -/ field_simp
    --> ⊢ Set.InjOn (fun t => (1 / t) ^ 2) (Set.Ioc u (u + ↑n * h))
    · intro a k b l e; /-> a : ℝ;  k : a ∈ Set.Ioc u (u + ↑n * h);  b : ℝ;  l : b ∈ Set.Ioc u (u + ↑n * h);  e : (fun t => (1 / t) ^ 2) a = (fun t => (1 / t) ^ 2) b  ⊢ a = b -/ simpa [sq_eq_sq₀ (u0.trans k.1).le (u0.trans l.1).le] using e
  --> ⊢ ∀ (x : ℝ), ((fun t => (1 / t) ^ 2) '' Set.Ioc u (u + ↑n * h)) x ≤ Set.Ioc 0 ((1 / u) ^ 2) x
  · rintro _ ⟨t,⟨k,-⟩,rfl⟩; have p := u0.trans k; /-> t : ℝ;  k : u < t;  p : 0 < t  ⊢ Set.Ioc 0 ((1 / u) ^ 2) ((fun t => (1 / t) ^ 2) t) -/ exact ⟨by positivity,by dsimp only; /-> ⊢ (1 / t) ^ 2 ≤ (1 / u) ^ 2 -/ gcongr⟩
lemma mpsd {n} {H:ℕ → ℕ → ℝ} (s:∀ i j:Fin n,H i j=H j i) (h:psd n H) : (Matrix.of fun i j:Fin n => H i j).PosSemidef := by
  refine .of_dotProduct_mulVec_nonneg (by ext i j; exact s j i) fun x => ?_
  --> x : Fin n → ℝ  ⊢ 0 ≤ star x ⬝ᵥ (Matrix.of fun i j => H ↑i ↑j).mulVec x
  simpa [sum_range,dotProduct,Matrix.mulVec,mul_sum,mul_assoc] using h fun i => if h:i<n then x ⟨i,h⟩ else 0
def Am : Fin nJ⊕Fin nJ → Fin nM → Fin nM → ℝ := fun j a b => AA (finSumFinEquiv j) a b
lemma fock (F:Facts) : ∃ c d:Fin 2 → Fin nM → Module.End ℝ (Fin nS → ℝ),ED.CAR c d ∧ (LinearMap.toMatrixAlgEquiv' (ED.ham (ED.ef c d) r0 (fun a b => hh a b) Am)).PosSemidef ∧ (LinearMap.toMatrixAlgEquiv' (ED.ham (ED.ef c d) 0 (fun a b => hh a b+1*if a=b then 1 else 0) Am)).PosSemidef := by
  obtain ⟨⟨-,S0,-⟩,f,g,-,h,⟨p,q⟩,-⟩ := F
  --> S0 : 0 < nS
  --> f : ∀ s < 2, ∀ a < nM, ∀ S < nS, pm s a S < nS ∧ pm s a (pm s a S) = S ∧ 0 ≤ sg 1 s a S * sg 0 s a (pm s a S) ∧ sg 0 s a S * kd (pm s a S) 0 = 0
  --> g : ∀ s < 2, ∀ a < nM, ∀ t < 2, ∀ b < nM, ∀ S < nS, pm s a (pm t b S) = pm t b (pm s a S) ∧ ∀ d < 2, sg d s a S * sg 1 t b (pm s a S) + sg 1 t b S * sg d s a (pm t b S) = kd d 0 * kd s t * kd a b
  --> h : ∀ S < nS, ∀ T < nS, H1 S T = H1 T S ∧ H2 S T = H2 T S ∧ H2 0 T = 0;  p : psd nS fun S T => H1 S T
  --> q : psd nS fun S T => H2 S T + kd S 0 * kd T 0
  replace f (s:Fin 2) (a:Fin nM) (S:Fin nS) := f s s.2 a a.2 S S.2
  --> f : ∀ (s : Fin 2) (a : Fin nM) (S : Fin nS), pm ↑s ↑a ↑S < nS ∧ pm (↑s) (↑a) (pm ↑s ↑a ↑S) = ↑S ∧ 0 ≤ sg 1 ↑s ↑a ↑S * sg 0 (↑s) (↑a) (pm ↑s ↑a ↑S) ∧ sg 0 ↑s ↑a ↑S * kd (pm ↑s ↑a ↑S) 0 = 0
  let P (s:Fin 2) (a:Fin nM) (S:Fin nS) : Fin nS := ⟨_,(f s a S).1⟩
  have PP (s a S) : P s a (P s a S)=S := Fin.ext (f s a S).2.1
  let O (d:ℕ) (s:Fin 2) (a:Fin nM) : Module.End ℝ (Fin nS → ℝ) := LinearMap.pi fun S => sg d s a S • LinearMap.proj (P s a S)
  have Oe (d s a u S) : O d s a u S=sg d s a S*u (P s a S) := rfl
  have A (d) (hd:d<2) (s a t b u S) : O d s a (O 1 t b u) S=kd d 0*kd s t*kd a b*u (P s a (P t b S))-O 1 t b (O d s a u) S := by
    obtain ⟨e,k⟩ := g s s.2 a a.2 t t.2 b b.2 S S.2
    --> e : pm (↑s) (↑a) (pm ↑t ↑b ↑S) = pm (↑t) (↑b) (pm ↑s ↑a ↑S)
    --> k : ∀ d < 2, sg d ↑s ↑a ↑S * sg 1 (↑t) (↑b) (pm ↑s ↑a ↑S) + sg 1 ↑t ↑b ↑S * sg d (↑s) (↑a) (pm ↑t ↑b ↑S) = kd d 0 * kd ↑s ↑t * kd ↑a ↑b
    simp only [Oe,show P t b (P s a S)=P s a (P t b S) from Fin.ext e.symm,← k d hd]; simp only [P]; /-> ⊢ sg d ↑s ↑a ↑S * (sg 1 (↑t) (↑b) (pm ↑s ↑a ↑S) * u ⟨pm (↑s) (↑a) (pm ↑t ↑b ↑S), ⋯⟩) = (sg d ↑s ↑a ↑S * sg 1 (↑t) (↑b) (pm ↑s ↑a ↑S) + sg 1 ↑t ↑b ↑S * sg d (↑s) (↑a) (pm ↑t ↑b ↑S)) * u ⟨pm (↑s) (↑a) (pm ↑t ↑b ↑S), ⋯⟩ - sg 1 ↑t ↑b ↑S * (sg d (↑s) (↑a) (pm ↑t ↑b ↑S) * u ⟨pm (↑s) (↑a) (pm ↑t ↑b ↑S), ⋯⟩) -/ ring
  refine ⟨O 0,O 1,⟨fun s a t b u => ?_,fun s a t b u => ?_,fun s u e => ?_,fun S => kd S 0,fun e => by simpa [kd] using congrFun e ⟨0,S0⟩,fun s a => funext fun S => (f s a S).2.2.2⟩,?_⟩
  --> s : Fin 2;  a : Fin nM;  t : Fin 2;  b : Fin nM;  u : Fin nS → ℝ
  --> ⊢ (O 0 s a) ((O 1 t b) u) = (if s = t then if a = b then u else 0 else 0) - (O 1 t b) ((O 0 s a) u)
  · ext S; rw [A 0 (by simp)]; /-> S : Fin nS  ⊢ kd 0 0 * kd ↑s ↑t * kd ↑a ↑b * u (P s a (P t b S)) - (O 1 t b) ((O 0 s a) u) S = (… - (O 1 t b) ((O 0 s a) u)) S -/ by_cases e:s=t <;> by_cases k:a=b <;> simp [kd,Fin.val_inj,e,k,PP]
  --> s : Fin 2;  a : Fin nM;  t : Fin 2;  b : Fin nM;  u : Fin nS → ℝ
  --> ⊢ (O 1 s a) ((O 1 t b) u) = -(O 1 t b) ((O 1 s a) u)
  · ext S; rw [A 1 (by simp)]; /-> S : Fin nS  ⊢ kd 1 0 * kd ↑s ↑t * kd ↑a ↑b * u (P s a (P t b S)) - (O 1 t b) ((O 1 s a) u) S = (-(O 1 t b) ((O 1 s a) u)) S -/ simp [kd]
  --> s : Fin 2;  u : Fin nS → ℝ;  e : u + ∑ a, (O 1 s a) ((O 0 s a) u) = 0  ⊢ u = 0
  · ext S; have e := congrFun e S; simp [Oe,PP,← mul_assoc,← sum_mul] at e
    --> S : Fin nS;  e : u S + (∑ i, sg 1 ↑s ↑i ↑S * sg 0 ↑s ↑i ↑(P s i S)) * u S = 0  ⊢ u S = 0 S
    have : 0≤∑ a:Fin nM,sg 1 s a S*sg 0 s a (P s a S) := sum_nonneg fun a _ => (f s a S).2.2.1
    change u S=0; rcases lt_trichotomy (u S) 0 with k|k|k <;> nlinarith
  --> ⊢ (LinearMap.toMatrixAlgEquiv' (ED.ham (ED.ef (O 0) (O 1)) r0 (fun a b => hh ↑a ↑b) Am)).PosSemidef ∧ (LinearMap.toMatrixAlgEquiv' (ED.ham (ED.ef (O 0) (O 1)) 0 … Am)).PosSemidef
  have L (A u S) : ED.lin (ED.ef (O 0) (O 1)) A u S=∑ a,∑ b,A a b*∑ s:Fin 2,sg 1 s a S*(sg 0 s b (pm s a S)*u (P s b (P s a S))) := by
    simp only [ED.lin,ED.ef,LinearMap.sum_apply,Finset.sum_apply,LinearMap.smul_apply,Pi.smul_apply,smul_eq_mul,Module.End.mul_apply,Oe,P]
  have K {n} (a b:Fin n) : (if a=b then 1 else 0)=kd a b := by simp [kd,Fin.val_inj]
  have M (r h S T) : LinearMap.toMatrixAlgEquiv' (ED.ham (ED.ef (O 0) (O 1)) r h Am) S T=r*kd S T+ED.lin (ED.ef (O 0) (O 1)) h (fun S => kd S T) S-Y2 S T := by
    rw [LinearMap.toMatrixAlgEquiv'_apply]
    --> ⊢ (ED.ham (ED.ef (O 0) (O 1)) r h Am) (Pi.single T 1) S = …
    simp only [ED.ham,LinearMap.sub_apply,LinearMap.add_apply,LinearMap.sum_apply,Finset.sum_apply,LinearMap.smul_apply,Pi.smul_apply,Pi.add_apply,Pi.sub_apply,Module.End.one_apply,Module.End.mul_apply,smul_eq_mul,L,Pi.single_apply,K,Y2,Ym,sum_range,← finSumFinEquiv.sum_comp,Am,P]
  have q' : psd nS H2 := fun x => by
    refine (q fun i => if i=0 then 0 else x i).trans_eq ?_; sc i; sc j
    --> i : ℕ;  x✝¹ : i ∈ range nS;  j : ℕ;  x✝ : j ∈ range nS
    --> ⊢ ((if i = 0 then 0 else x i) * (H2 i j + kd i 0 * kd j 0) * if j = 0 then 0 else x j) = x i * H2 i j * x j
    have hi : i<nS := mem_range.1 ‹_›
    have hj : j<nS := mem_range.1 ‹_›
    by_cases a:i=0
    --> a : i = 0
    · simp [a,(h i hi j hj).2.2]
    --> a : ¬i = 0
    by_cases b:j=0
    --> b : j = 0
    · simp [b,(h i hi 0 S0).2.1,(h i hi i hi).2.2]
    --> b : ¬j = 0
    simp [a,b,kd]
  constructor
  --> ⊢ (LinearMap.toMatrixAlgEquiv' (ED.ham (ED.ef (O 0) (O 1)) r0 (fun a b => hh ↑a ↑b) Am)).PosSemidef
  · convert mpsd (fun i j => (h i i.2 j j.2).1) p; ext S T; /-> S T : Fin nS  ⊢ LinearMap.toMatrixAlgEquiv' … S T = Matrix.of (fun i j => H1 ↑i ↑j) S T -/ simp only [M,L,Matrix.of_apply,H1,sum_range,P]
  --> ⊢ (LinearMap.toMatrixAlgEquiv' (ED.ham (ED.ef (O 0) (O 1)) 0 (fun a b => hh ↑a ↑b + 1 * if a = b then 1 else 0) Am)).PosSemidef
  · convert mpsd (fun i j => (h i i.2 j j.2).2.1) q'; ext S T; /-> S T : Fin nS  ⊢ LinearMap.toMatrixAlgEquiv' … S T = Matrix.of (fun i j => H2 ↑i ↑j) S T -/ simp only [M,L,Matrix.of_apply,H2,sum_range,P,K]
lemma ftmul {ι κ:Type} [Fintype ι] [Fintype κ] (c:ι → ℝ) (d:κ → ℝ) {e:ι → ℝ} {f:κ → ℝ} (h:∀ m,0<e m) (k:∀ m,0<f m) :
    FT (fun z => gs c e z*gs d f z) fun k => ∑ m,c m*∑ n,(d n*gn (e m+f n))*ga (e m*f n/(e m+f n)) k := by
  convert FT.lin (s:=univ) c fun m => FT.lin (s:=univ) (fun n => d n*gn (e m+f n)) fun n => ftG (div_pos (mul_pos (h m) (k n)) (add_pos (h m) (k n))) using 2 with z
  --> z : Space
  --> ⊢ gs c e z * gs d f z = ∑ i, c i * ∑ i_1, d i_1 * gn (e i + f i_1) * G (e i * f i_1 / (e i + f i_1)) z
  rw [gs,gs,sum_mul]; sc m; simp only [mul_sum]; sc n; /-> m : ι;  x✝¹ : m ∈ univ;  n : κ;  x✝ : n ∈ univ  ⊢ c m * G (e m) z * (d n * G (f n) z) = c m * (d n * gn (e m + f n) * G (e m * f n / (e m + f n)) z) -/ linear_combination c m*d n*Gmul (h m) (k n) z
lemma kpos (F:Facts) (k) (a:ℝ) (v w:Fin nJ → ℝ) : 0≤a*gh (fun m:Fin nK => wc m) (fun m => ek m) k*a+∑ j:Fin nJ,a*gh (fun m:Fin nK => gc j m) (fun m => ek m) k*w j+∑ i:Fin nJ,∑ j:Fin nJ,v i*gh (fun m:Fin nK => Uc i j m) (fun m => ek m) k*w j+∑ i,v i*ga eps k*v i+∑ i,w i*ga eps k*w i := by
  obtain ⟨⟨-,-,K0,-⟩,-,-,-,-,-,-,c,-⟩ := F
  --> K0 : 0 < nK
  --> c : X0 0 = 0 ∧ 0 < ng0 ∧ 0 < nK ∧ (∀ m < nK - 1, E0 0 ≤ E0 (m + 1)) ∧ (∀ b < nb0, ∀ g < ng0 + 1, psd (1 + (nJ + nJ)) fun i j => ∑ k ∈ range od0, T0 b k i j * Sp0 g k - if i = j then R0 b else 0) ∧ psd (1 + (nJ + nJ)) fun i j => C0 0 i j - if i = j then ∑ m ∈ range (nK - 1), (∑ k ∈ range (1 + (nJ + nJ)), ∑ l ∈ range (1 + (nJ + nJ)), |C0 (m + 1) k l|) * W0 nb0 (m + 1) else 0
  let V (i:ℕ) := if i=0 then sca*a else if h:i-1<nJ then v ⟨_,h⟩ else if h:i-1-nJ<nJ then w ⟨_,h⟩ else 0
  have := chk nK _ _ _ _ C0 E0 X0 W0 T0 R0 c (fun _ _ => rfl) (fun _ _ => rfl) (fun _ => rfl) (‖k‖^2) (sq_nonneg _) V
  --> this : 0 ≤ qf (1 + (nJ + nJ)) V fun i j => ∑ m ∈ range nK, C0 m i j * rexp (-E0 m * ‖k‖ ^ 2)
  let K (i j) := gh (fun m:Fin nK => Kc i j m) (fun m => ek m) k
  have e (i j) : ∑ m∈range nK,C0 m i j*exp (-E0 m*‖k‖^2)=(if (i=0 ∧ j=0) ∨ (i<1+nJ ∧ 1+nJ≤j) then K i j else 0)+if i=j then if 0< i then ga eps k else 0 else 0 := by
    simp only [C0,add_mul,sum_add_distrib]; congr 1
    --> ⊢ ∑ x ∈ range nK, (if … then Kc i j x else 0) * rexp (-E0 x * ‖k‖ ^ 2) = if i = 0 ∧ j = 0 ∨ i < 1 + nJ ∧ 1 + nJ ≤ j then K i j else 0
    · split_ifs <;> simp [K,gh,sum_range,ga,E0]
    --> ⊢ ∑ x ∈ range nK, ↑(if i = j ∧ 0 < i ∧ x = 0 then 1 else 0) * rexp (-E0 x * ‖k‖ ^ 2) = …
    · simp [ite_and,K0,E0,ek,ga]
  have n1 (i:Fin nJ) : ¬nJ≤ i := by omega
  have n2 (i j:Fin nJ) : (i:ℕ)≠nJ+j := by omega
  have n3 (i:ℕ) : 0≠1+i := by omega
  simp only [e,qf,sum_range_add,sum_range_one] at this
  simp [sum_range,V,n1,n2,n3,(n2 _ _).symm,Fin.val_inj,sum_add_distrib] at this
  --> this : 0 ≤ sca * a * K 0 0 * (sca * a) + ∑ x, sca * a * K 0 (1 + (nJ + ↑x)) * w x + (∑ x, v x * ga eps k * v x + ∑ x, ∑ x_1, v x * K (1 + ↑x) (1 + (nJ + ↑x_1)) * w x_1 + ∑ x, w x * ga eps k * w x)
  have g (j) : gh (fun m:Fin nK => gc j m) (fun m => ek m) k=sca*K 0 (1+(nJ+j)) := by simp [gh,K,gc,mul_sum,mul_assoc]
  have h : gh (fun m:Fin nK => wc m) (fun m => ek m) k=sca*sca*K 0 0 := by simp [gh,K,wc,mul_sum,mul_assoc]
  simp only [g,h,Uc,← mul_assoc,mul_comm a sca]; simp only [K] at this ⊢; linarith
lemma rot {α β γ δ:Type} [Fintype α] [Fintype β] [Fintype γ] [Fintype δ] (f:α → β → γ → δ → ℝ) : ∑ b,∑ c,∑ d,∑ a,f a b c d=∑ a,∑ b,∑ c,∑ d,f a b c d := by simp only [sum_comm (γ:=α)]
lemma lower (F:Facts) : Claim (-0.101448) := by
  obtain ⟨c,d,car,h1,h2⟩ := fock F
  --> c d : Fin 2 → Fin nM → Module.End ℝ (Fin nS → ℝ);  car : ED.CAR c d
  --> h1 : (LinearMap.toMatrixAlgEquiv' (ED.ham (ED.ef c d) r0 (fun a b => hh ↑a ↑b) Am)).PosSemidef
  --> h2 : (LinearMap.toMatrixAlgEquiv' (ED.ham (ED.ef c d) 0 (fun a b => hh ↑a ↑b + 1 * if a = b then 1 else 0) Am)).PosSemidef
  have kp := kpos F
  --> kp : ∀ (k : Space) (a : ℝ) (v w : Fin nJ → ℝ), 0 ≤ a * gh (fun m => wc ↑m) (fun m => ek ↑m) k * a + ∑ j, a * gh (fun m => gc ↑j ↑m) (fun m => ek ↑m) k * w j + ∑ i, ∑ j, v i * gh (fun m => Uc ↑i ↑j ↑m) (fun m => ek ↑m) k * w j + ∑ i, v i * ga eps k * v i + ∑ i, w i * ga eps k * w i
  obtain ⟨⟨M0,-,-,a0,ε0,d0,u0,du0,-,k0⟩,-,-,sy,-,-,gr,-,c1,c2,fin,-⟩ := F
  --> M0 : 0 < nM;  a0 : 0 < al;  ε0 : 0 < eps;  d0 : 0 < dl;  u0 : 0 < Numerics.u0;  du0 : 0 < du
  --> k0 : 0 < ak
  --> sy : ∀ a < nM, ∀ b < nM, hh a b = hh b a ∧ ∀ j < nJ, AA j a b = AA j b a ∧ AA (nJ + j) a b = -AA (nJ + j) b a
  --> gr : ∀ a < nM, 0 < ∑ m ∈ range nM, ∑ n ∈ range nM, Lo a m * Gr m n * Lo a n
  --> c2 : X2 0 = 0 ∧ 0 < ng2 ∧ 0 < nU + nK ∧ (∀ m < nU + nK - 1, E2 0 ≤ E2 (m + 1)) ∧ (∀ b < nb2, ∀ g < ng2 + 1, psd 1 fun i j => ∑ k ∈ range od2, Numerics.T2 b k i j * Sp2 g k - if i = j then R2 b else 0) ∧ psd 1 fun i j => C2 0 i j - if i = j then ∑ m ∈ range (nU + nK - 1), (∑ k ∈ range 1, ∑ l ∈ range 1, |C2 (m + 1) k l|) * W2 nb2 (m + 1) else 0
  --> fin : -0.101448 < mu - r0 / rh + rh * ∑ m ∈ range nK, wc m - Aa * rh / (2 * π) - ∑ m ∈ range nK, wc m * gnn (ew m) - √π ^ 3 / √Aa / π
  have p1 (m:Fin nF) : 0<e1 m := by unfold e1; /-> ⊢ 0 < (↑↑m + 1) * al -/ positivity
  have p2 (m:Fin (2*nF)) : 0<e2 m := by unfold e2; /-> ⊢ 0 < (↑↑m + 2) * al -/ positivity
  have pk (m:Fin nK) : 0<ek m := by unfold ek; /-> ⊢ 0 < eps + ↑↑m * ak -/ positivity
  have hf (a:Fin nM) := ftgs (fun m:Fin nF => fc a m) p1
  --> hf : ∀ (a : Fin nM), FT (gs (fun m => fc ↑a ↑m) fun m => e1 ↑m) (gh (fun m => fc ↑a ↑m) fun m => e1 ↑m)
  have ff (a b:ℕ) (u:ℝ → ℝ) : ∑ k:Fin (2*nF),FF a b k*u (e2 k)=∑ m:Fin nF,∑ n:Fin nF,fc a m*fc b n*u (e1 m+e1 n) := by
    rw [← sum_range fun k => FF a b k*u (e2 k)]; simp only [FF,sum_range (n:=nF),sum_mul]; rw [sum_comm]; sc m; rw [sum_comm]; sc n
    --> m : Fin nF;  x✝¹ : m ∈ univ;  n : Fin nF;  x✝ : n ∈ univ
    --> ⊢ ∑ x ∈ range (2 * nF), (if ↑m + ↑n = x then fc a ↑m * fc b ↑n else 0) * u (e2 x) = …
    simp [show m.1+n<2*nF by omega,e1,e2]; left; /-> ⊢ u ((↑↑m + ↑↑n + 2) * al) = u ((↑↑m + 1) * al + (↑↑n + 1) * al) -/ ring_nf
  have fm (a b:ℕ) (k) : gh (fun m:Fin nF => fc a m) (fun m => e1 m) k*gh (fun m:Fin nF => fc b m) (fun m => e1 m) k=gh (fun m:Fin (2*nF) => FF a b m) (fun m => e2 m) k := by
    simp only [gh]; rw [ff a b (ga · k),sum_mul_sum]; sc m; sc n; rw [ga_add]; /-> m : Fin nF;  x✝¹ : m ∈ univ;  n : Fin nF;  x✝ : n ∈ univ  ⊢ fc a ↑m * ga (e1 ↑m) k * (fc b ↑n * ga (e1 ↑n) k) = fc a ↑m * fc b ↑n * (ga (e1 ↑m) k * ga (e1 ↑n) k) -/ ring
  have ov (a b:Fin nM) (y z) := ((hf a).ov' (hf b) (ftgs _ p2) (fm a b) y z).trans ((ftgs _ p2).s y z)
  --> ov : ∀ (a b : Fin nM) (y z : Space), ∫ (z_1 : Space), gs (fun m => fc ↑a ↑m) (fun m => e1 ↑m) (z_1 - y) * gs (fun m => fc ↑b ↑m) (fun m => e1 ↑m) (z_1 - z) = gs (fun m => FF ↑a ↑b ↑m) (fun m => e2 ↑m) (z - y)
  have S0 : 0<e1 nF := by unfold e1; /-> ⊢ 0 < (↑nF + 1) * al -/ positivity
  obtain ⟨C,L⟩ := lowmain hf ⟨0,M0⟩ car (by
      --> ⊢ ∀ (a b : Fin nM), ∫ (y : Space), gs (fun m => fc ↑a ↑m) (fun m => e1 ↑m) y * gs (fun m => fc ↑b ↑m) (fun m => e1 ↑m) y = if a = b then 1 else 0
      intro a b
      --> a b : Fin nM
      have := ov a b 0 0; simp only [sub_zero] at this
      --> this : ∫ (z : Space), gs (fun m => fc ↑a ↑m) (fun m => e1 ↑m) z * gs (fun m => fc ↑b ↑m) (fun m => e1 ↑m) z = gs (fun m => FF ↑a ↑b ↑m) (fun m => e2 ↑m) 0
      rw [this,gs,ff a b (G · 0),← gram nM Gr Lo (fun a b => by rw [Gr,Gr,sum_comm]; sc m; sc n; rw [add_comm]; ring) gr fun a => ⟨kd a,_,rfl,by ext i; rw [Lo]; /-> this : ∫ (z : Space), gs (fun m => fc ↑a✝ ↑m) (fun m => e1 ↑m) z * … = gs (fun m => FF ↑a✝ ↑b ↑m) (fun m => e2 ↑m) 0;  a i : ℕ  ⊢ (long) -/ rfl⟩]
      --> ⊢ ∑ m, ∑ n, fc ↑a ↑m * fc ↑b ↑n * G (e1 ↑m + e1 ↑n) 0 = ∑ m ∈ range nM, ∑ n ∈ range nM, Lo (↑a) m * Gr m n * Lo (↑b) n
      simp only [Gr,fc,sum_range,mul_sum,sum_mul]; rw [rot]; sc i; simp only [sum_comm (γ:=Fin nM) (α:=Fin nF)]
      --> i : Fin nM;  x✝ : i ∈ univ
      --> ⊢ ∑ b_1, ∑ c, ∑ d, Lo ↑a ↑i * raw ↑i ↑b_1 * (Lo ↑b ↑d * raw ↑d ↑c) * G (e1 ↑b_1 + e1 ↑c) 0 = ∑ x, ∑ y, ∑ x_1, Lo ↑a ↑i * (raw ↑i ↑x * raw ↑x_1 ↑y * gnn (e1 ↑x + e1 ↑y)) * Lo ↑b ↑x_1
      sc m; sc n; sc j; simp [G,ga,gn,gnn]; /-> m : Fin nF;  x✝² : m ∈ univ;  n : Fin nF;  x✝¹ : n ∈ univ;  j : Fin nM;  x✝ : j ∈ univ  ⊢ Lo ↑a ↑i * raw ↑i ↑m * (Lo ↑b ↑j * raw ↑j ↑n) * √(π / (e1 ↑m + e1 ↑n)) ^ 3 = Lo ↑a ↑i * (raw ↑i ↑m * raw ↑j ↑n * √(π / (e1 ↑m + e1 ↑n)) ^ 3) * Lo ↑b ↑j -/ ring)
    (fun a b => hh a b) (fun a b => (sy a a.2 b b.2).1) Am (fun j a b => by simpa [Am] using ((sy a a.2 b b.2).2 j j.2).1) (fun j a b => by simpa [Am,add_comm] using ((sy a a.2 b b.2).2 j j.2).2) (m:=mu) zero_le_one ε0 (half_pos k0) S0 h1 h2 (by
      --> ⊢ ∃ C, ∀ (a : Fin nM) (z : Space), |gs (fun m => fc ↑a ↑m) (fun m => e1 ↑m) z| ≤ C * G (e1 nF) z
      refine ⟨(∑ a:Fin nM,∑ m:Fin nF,|fc a m| *gn (e1 m))/gn (e1 nF),fun a z => ?_⟩
      --> a : Fin nM;  z : Space
      --> ⊢ |gs (fun m => fc ↑a ↑m) (fun m => e1 ↑m) z| ≤ (∑ a, ∑ m, |fc ↑a ↑m| * gn (e1 ↑m)) / gn (e1 nF) * G (e1 nF) z
      rw [G,← mul_assoc,div_mul_cancel₀ _ (by unfold gn; positivity),sum_mul]
      --> ⊢ |gs (fun m => fc ↑a ↑m) (fun m => e1 ↑m) z| ≤ ∑ i, (∑ m, |fc ↑i ↑m| * gn (e1 ↑m)) * ga (π ^ 2 / e1 nF) z
      refine le_trans ?_ (single_le_sum (fun _ _ => by unfold gn ga; positivity) (mem_univ a))
      --> ⊢ |gs (fun m => fc ↑a ↑m) (fun m => e1 ↑m) z| ≤ (∑ m, |fc ↑a ↑m| * gn (e1 ↑m)) * ga (π ^ 2 / e1 nF) z
      grw [gs,abs_sum_le_sum_abs,sum_mul]; refine sum_le_sum fun m _ => ?_
      --> m : Fin nF;  x✝ : m ∈ univ
      --> ⊢ |fc ↑a ↑m * G (e1 ↑m) z| ≤ |fc ↑a ↑m| * gn (e1 ↑m) * ga (π ^ 2 / e1 nF) z
      rw [abs_mul,abs_of_nonneg (G0 ..),G,mul_assoc]; unfold ga gn e1; gcongr; /-> ⊢ ↑m ≤ nF -/ exact m.2.le)
    _ _ pk (fun j m => gc j m) (fun i j m => Uc i j m) kp ov (fun i j a c => ftmul _ _ pk p2) (fun j a => ftmul _ _ (fun m => add_pos (pk m) (half_pos k0)) p1) (by
      intro k
      --> k : Space  ⊢ (long)
      have := chk _ _ _ _ _ C1 E1 X1 W1 T1 R1 c1 (fun _ _ => rfl) (fun _ _ => rfl) (fun _ => rfl) (‖k‖^2) (sq_nonneg _) 1
      --> this : 0 ≤ qf 1 1 fun i j => ∑ m ∈ range (2 + (2 * nF + (nK * nF * nF + nK * (2 * nF) * (2 * nF)))), C1 m i j * rexp (-E1 m * ‖k‖ ^ 2)
      --> ⊢ (long)
      simp only [qf,sum_range_one,Pi.one_apply,one_mul,mul_one,C1,E1] at this
      rw [sapp] at this; simp only [Nat.add_sub_cancel_left] at this; rw [sapp] at this; simp only [Nat.add_sub_cancel_left] at this; rw [sapp] at this; simp only [Nat.add_sub_cancel_left,smul3] at this
      --> this : 0 ≤ ∑ m ∈ range 2, (if m = 0 then 2 * π ^ 2 / dl - mu else -(2 * π ^ 2 / dl)) * rexp ((-if m = 0 then 0 else dl) * ‖k‖ ^ 2) + (∑ m ∈ range (2 * nF), -ch m * rexp (-e2 m * ‖k‖ ^ 2) + (-∑ i, ∑ j, ∑ k_1, cg ↑i ↑j ↑k_1 * rexp (-ag ↑i ↑j ↑k_1 * ‖k‖ ^ 2) + -∑ i, ∑ j, ∑ k_1, cu ↑i ↑j ↑k_1 * rexp (-au ↑i ↑j ↑k_1 * ‖k‖ ^ 2)))
      --> ⊢ (long)
      have kin : 2*π^2/dl-2*π^2/dl*ga dl k≤2*π^2*‖k‖^2 := by grw [ga,← add_one_le_exp]; apply le_of_eq; field_simp; /-> ⊢ 1 - (-(dl * ‖k‖ ^ 2) + 1) = dl * ‖k‖ ^ 2 -/ ring
      simp only [← ga.eq_1,sum_range] at this; simp [show ga 0 k=1 by simp [ga]] at this
      --> this : 0 ≤ 2 * π ^ 2 / dl - mu + -(2 * π ^ 2 / dl * ga dl k) + (-∑ x, ch ↑x * ga (e2 ↑x) k + (-∑ x, ∑ x_1, ∑ x_2, cg ↑x ↑x_1 ↑x_2 * ga (ag ↑x ↑x_1 ↑x_2) k + -∑ x, ∑ x_1, ∑ x_2, cu ↑x ↑x_1 ↑x_2 * ga (au ↑x ↑x_1 ↑x_2) k))
      --> ⊢ (long)
      refine le_of_eq_of_le (b:=∑ n:Fin (2*nF),ch n*ga (e2 n) k+∑ m:Fin nK,∑ n:Fin nF,∑ l:Fin nF,cg m n l*ga (ag m n l) k+∑ m:Fin nK,∑ n:Fin (2*nF),∑ l:Fin (2*nF),cu m n l*ga (au m n l) k) ?_ (by linarith)
      simp only [fm,Fintype.sum_prod_type,Am,finSumFinEquiv_apply_left,finSumFinEquiv_apply_right,Fin.val_castAdd,Fin.val_natAdd]
      refine congrArg₂ _ (congrArg₂ _ ?_ ?_) ?_
      --> ⊢ ∑ x, ∑ x_1, hh ↑x ↑x_1 * gh (fun m => FF ↑x ↑x_1 ↑m) (fun m => e2 ↑m) k = ∑ n, ch ↑n * ga (e2 ↑n) k
      · simp only [ch,gh,sum_range,mul_sum,sum_mul,mul_assoc,sum_comm (γ:=Fin (2*nF))]
      --> ⊢ ∑ j, ∑ x, ∑ x_1, AA (nJ + ↑j) ↑x ↑x_1 * ((∑ x_2, gc ↑j ↑x_2 * ∑ x_3, fc ↑x ↑x_3 * gn (ek ↑x_2 + ak / 2 + e1 ↑x_3) * ga ((ek ↑x_2 + ak / 2) * e1 ↑x_3 / (ek ↑x_2 + ak / 2 + e1 ↑x_3)) k) * gh (fun m => fc ↑x_1 ↑m) (fun m => e1 ↑m) k) = ∑ m, ∑ n, ∑ l, cg ↑m ↑n ↑l * ga (ag ↑m ↑n ↑l) k
      · symm; simp only [cg,sum_range,sum_mul]; iterate 3 (rw [rot]; sc j)
        --> j✝¹ : Fin nJ;  x✝² : j✝¹ ∈ univ;  j✝ : Fin nM;  x✝¹ : j✝ ∈ univ;  j : Fin nM;  x✝ : j ∈ univ
        --> ⊢ ∑ b, ∑ c, ∑ d, AA (nJ + ↑j✝¹) ↑j✝ ↑j * gc ↑j✝¹ ↑b * fc ↑j✝ ↑c * fc ↑j ↑d * gnn (ek ↑b + ak / 2 + e1 ↑c) * ga (ag ↑b ↑c ↑d) k = AA (nJ + ↑j✝¹) ↑j✝ ↑j * ∑ i, (gc ↑j✝¹ ↑i * ∑ x, fc ↑j✝ ↑x * gn (ek ↑i + ak / 2 + e1 ↑x) * ga ((ek ↑i + ak / 2) * e1 ↑x / (ek ↑i + ak / 2 + e1 ↑x)) k) * gh (fun m => fc ↑j ↑m) (fun m => e1 ↑m) k
        simp only [gh]; rw [mul_sum]; sc m; rw [mul_assoc (gc _ _),sum_mul]; simp only [mul_sum]; sc n; sc l; rw [ag,ga_add,gnn,gn]; ring
      --> ⊢ ∑ x, ∑ x_1, ∑ x_2, ∑ x_3, ∑ x_4, ∑ x_5, AA (nJ + ↑x_1) ↑x_2 ↑x_3 * AA ↑x ↑x_4 ↑x_5 * ((∑ x_6, Uc ↑x ↑x_1 ↑x_6 * ∑ x, FF ↑x_4 ↑x_2 ↑x * gn (ek ↑x_6 + e2 ↑x) * ga (ek ↑x_6 * e2 ↑x / (ek ↑x_6 + e2 ↑x)) k) * gh (fun m => FF ↑x_5 ↑x_3 ↑m) (fun m => e2 ↑m) k) = ∑ m, ∑ n, ∑ l, cu ↑m ↑n ↑l * ga (au ↑m ↑n ↑l) k
      · symm; simp only [cu,WW,sum_range]; conv_lhs => simp only [mul_sum]; simp only [sum_mul]
        --> ⊢ ∑ x, ∑ x_1, ∑ x_2, ∑ x_3, ∑ x_4, ∑ x_5, ∑ x_6, ∑ x_7, ∑ i, Uc ↑x_3 ↑x_4 ↑x * (AA (nJ + ↑x_4) ↑x_5 ↑x_6 * AA ↑x_3 ↑x_7 ↑i * FF ↑x_7 ↑x_5 ↑x_1 * FF ↑i ↑x_6 ↑x_2) * gnn (ek ↑x + e2 ↑x_1) * ga (au ↑x ↑x_1 ↑x_2) k = …
        iterate 6 (rw [rot]; sc j)
        --> j✝⁴ : Fin nJ;  x✝⁵ : j✝⁴ ∈ univ;  j✝³ : Fin nJ;  x✝⁴ : j✝³ ∈ univ;  j✝² : Fin nM;  x✝³ : j✝² ∈ univ
        --> j✝¹ : Fin nM;  x✝² : j✝¹ ∈ univ;  j✝ : Fin nM;  x✝¹ : j✝ ∈ univ;  j : Fin nM;  x✝ : j ∈ univ
        --> ⊢ ∑ b, ∑ c, ∑ d, Uc ↑j✝⁴ ↑j✝³ ↑b * (AA (nJ + ↑j✝³) ↑j✝² ↑j✝¹ * AA ↑j✝⁴ ↑j✝ ↑j * FF ↑j✝ ↑j✝² ↑c * FF ↑j ↑j✝¹ ↑d) * gnn (ek ↑b + e2 ↑c) * ga (au ↑b ↑c ↑d) k = AA (nJ + ↑j✝³) ↑j✝² ↑j✝¹ * AA ↑j✝⁴ ↑j✝ ↑j * ((∑ x, Uc ↑j✝⁴ ↑j✝³ ↑x * ∑ x_1, FF ↑j✝ ↑j✝² ↑x_1 * gn (ek ↑x + e2 ↑x_1) * ga (ek ↑x * e2 ↑x_1 / (ek ↑x + e2 ↑x_1)) k) * gh (fun m => FF ↑j ↑j✝¹ ↑m) (fun m => e2 ↑m) k)
        simp only [gh]; rw [sum_mul,mul_sum]; sc m; rw [mul_assoc (Uc _ _ _),sum_mul]; simp only [mul_sum]; sc n; sc l; rw [au,ga_add,gnn,gn]; /-> m : Fin nK;  x✝² : m ∈ univ;  n : Fin (2 * nF);  x✝¹ : n ∈ univ;  l : Fin (2 * nF);  x✝ : l ∈ univ  ⊢ Uc ↑j✝⁴ ↑j✝³ ↑m * (… * FF ↑j✝ ↑j✝² ↑n * FF ↑j ↑j✝¹ ↑l) * √(π / (ek ↑m + e2 ↑n)) ^ 3 * (ga (ek ↑m * e2 ↑n / (ek ↑m + e2 ↑n)) k * ga (e2 ↑l) k) = … * (Uc ↑j✝⁴ ↑j✝³ ↑m * (FF ↑j✝ ↑j✝² ↑n * √(π / (ek ↑m + e2 ↑n)) ^ 3 * ga (ek ↑m * e2 ↑n / (ek ↑m + e2 ↑n)) k * (FF ↑j ↑j✝¹ ↑l * ga (e2 ↑l) k))) -/ ring)
  --> C : ℝ;  L : Low (fun m => wc ↑m) (fun m => ek ↑m + ak / 2 + ak / 2) (e1 nF) C (mu - r0 / rho)
  refine lowfin L (fun m => by have := pk m; positivity) (A:=Aa) (by unfold Aa; positivity) (fun z z0 => le_trans ?_ (quad u0 du0 nU z0)) (by simp only [sum_range] at fin; /-> fin : -0.101448 < mu - r0 / rh + rh * ∑ i, wc ↑i - Aa * rh / (2 * π) - ∑ i, wc ↑i * gnn (ew ↑i) - √π ^ 3 / √Aa / π  ⊢ -0.101448 < mu - r0 / rho + rho * ∑ m, wc ↑m - Aa * rho / (2 * π) - ∑ m, wc ↑m * gn (ek ↑m + ak / 2 + ak / 2) - √π ^ 3 / √Aa / π -/ exact fin)
  --> z : Space;  z0 : z ≠ 0
  --> ⊢ 2 * π * ∑ m, wc ↑m * G (ek ↑m + ak / 2 + ak / 2) z ≤ ∑ m ∈ range nU, 2 * √π ^ 3 * du * rexp (-(π ^ 2 * ((Numerics.u0 + ↑m * du) ^ 2 + (Numerics.u0 + ↑m * du) * du + du ^ 2 / 3)) * ‖z‖ ^ 2)
  have := chk _ _ _ _ _ C2 E2 X2 W2 T2 R2 c2 (fun _ _ => rfl) (fun _ _ => rfl) (fun _ => rfl) (‖z‖^2) (sq_nonneg _) 1
  --> this : 0 ≤ qf 1 1 fun i j => ∑ m ∈ range (nU + nK), C2 m i j * rexp (-E2 m * ‖z‖ ^ 2)
  simp only [qf,sum_range_one,Pi.one_apply,one_mul,mul_one,C2,E2] at this
  --> this : 0 ≤ ∑ m ∈ range (nU + nK), (if m < nU then 2 * √π ^ 3 * du else -(2 * π * wc (m - nU) * gnn (ew (m - nU)))) * rexp ((-if m < nU then π ^ 2 * ((Numerics.u0 + ↑m * du) ^ 2 + (Numerics.u0 + ↑m * du) * du + du ^ 2 / 3) else π ^ 2 / ew (m - nU)) * ‖z‖ ^ 2)
  rw [sapp,← neg_le_iff_add_nonneg] at this; refine le_of_eq_of_le ?_ this
  --> this : -∑ m ∈ range nK, -(2 * π * wc (nU + m - nU) * gnn (ew (nU + m - nU))) * rexp (-(π ^ 2 / ew (nU + m - nU)) * ‖z‖ ^ 2) ≤ ∑ m ∈ range nU, 2 * √π ^ 3 * du * rexp (-(π ^ 2 * …) * ‖z‖ ^ 2)
  --> ⊢ … = -∑ m ∈ range nK, -(2 * π * wc (nU + m - nU) * gnn (ew (nU + m - nU))) * rexp (-(π ^ 2 / ew (nU + m - nU)) * ‖z‖ ^ 2)
  simp [sum_range,mul_sum,G,ga,gn,gnn,ew,mul_assoc]
end
noncomputable section
open MeasureTheory Real Finset Equiv
variable {n:ℕ} {f g:Space → ℝ}
def DD (f g:Space → ℝ) := ∫ x,pot f x*g x
lemma DDe (f g) : DD f g=∫ x,∫ y,g x*f y/‖x-y‖ := by ic x; rw [pot,← integral_mul_const]; ic y; /-> x y : Space  ⊢ f y / ‖x - y‖ * g x = g x * f y / ‖x - y‖ -/ ring
lemma DDc (h:Nice f) (k:Nice g) : DD f g=DD g f := by
  rw [DDe,DDe,integral_integral_swap (singi (k.prod h) id measurable_id)]; ic x; ic y; rw [norm_sub_rev]; /-> x y : Space  ⊢ g y * f x / ‖x - y‖ = f x * g y / ‖x - y‖ -/ ring
lemma DDs {ι:Type} [Fintype ι] (h:Nice f) {g:ι → Space → ℝ} (k:∀ i,Nice (g i)) : DD f (fun x => ∑ i,g i x)=∑ i,DD f (g i) := by
  simp only [DD,mul_sum]; /-> ⊢ ∫ (x : Space), ∑ i, pot f x * g i x = ∑ i, ∫ (x : Space), pot f x * g i x -/ exact isum fun i => (k i).lmul (potb h)
lemma DDsub {u} (h:Nice u) (a:Nice f) (b:Nice g) : DD u (fun x => f x-g x)=DD u f-DD u g := by
  simp only [DD,mul_sub]; /-> ⊢ ∫ (x : Space), pot u x * f x - pot u x * g x = (∫ (x : Space), pot u x * f x) - ∫ (x : Space), pot u x * g x -/ exact integral_sub (a.lmul (potb h)).int (b.lmul (potb h)).int
lemma nprod {g:Fin n → Space → ℝ} (h:∀ i,Nice (g i)) : Nice fun x:Cf n => ∏ i,g i (x i) := by
  induction n with
  --> g : Fin 0 → Space → ℝ;  h : ∀ (i : Fin 0), Nice (g i)
  | zero => exact ⟨by simp,1,one_pos,1,zero_le_one,fun x => by simp [Subsingleton.elim x 0]⟩
  | succ n ih =>
    --> ih : ∀ {g : Fin n → Space → ℝ}, (∀ (i : Fin n), Nice (g i)) → Nice fun x => ∏ i, g i (x i)
    --> g : Fin (n + 1) → Space → ℝ;  h : ∀ (i : Fin (n + 1)), Nice (g i)
    simp only [Fin.prod_univ_succ]
    --> ⊢ Nice fun x => g 0 (x 0) * ∏ i, g i.succ (x i.succ)
    exact ((h 0).prod (ih fun i => h i.succ)).comp (fun x:Cf (n+1) => (x 0,fun i:Fin n => x i.succ)) (by simp [funext_iff,Fin.forall_fin_succ]) fun _ _ => rfl
lemma ip1 (i:Fin n) (u:Space → ℝ) (g:Fin n → Space → ℝ) : ∫ x:Cf n,∏ k,(if k=i then u (x k) else g k (x k))=∏ k,if k=i then ∫ y,u y else ∫ y,g k y := by
  rw [integral_fintype_prod_volume_eq_prod fun k y => if k=i then u y else g k y]; congr! 1; /-> a✝ : x✝ ∈ univ  ⊢ (∫ (x : Space), if x✝ = i then u x else g x✝ x) = if x✝ = i then ∫ (y : Space), u y else ∫ (y : Space), g x✝ y -/ split_ifs <;> rfl
lemma pite (i:Fin n) (u g:Fin n → ℝ) : ∏ k,(if k=i then u k else g k)=u i*∏ k∈univ.erase i,g k := by simp [prod_ite,filter_ne',filter_eq']
lemma ip2 {g:Fin (n+1) → Space → ℝ} (h:∀ i,Nice (g i)) {i j} (e:j≠i) : ∫ x:Cf (n+1),(∏ k,g k (x k))/‖x i-x j‖=(∏ k∈(univ.erase i).erase j,∫ y,g k y)*DD (g i) (g j) := by
  obtain ⟨j,rfl⟩ := Fin.exists_succAbove_eq e
  --> j : Fin n;  e : i.succAbove j ≠ i
  --> ⊢ ∫ (x : Cf (n + 1)), (∏ k, g k (x k)) / ‖x i - x (i.succAbove j)‖ = (∏ k ∈ (univ.erase i).erase (i.succAbove j), ∫ (y : Space), g k y) * DD (g i) (g (i.succAbove j))
  have m := (volume_preserving_piFinSuccAbove (fun _ => Space) i).symm
  --> m : MeasurePreserving (⇑(MeasurableEquiv.piFinSuccAbove (fun x => Space) i).symm) volume volume
  rw [← m.integral_comp']; refine (integral_prod_symm _ (m.integrable_comp_of_integrable (singN (nprod h) _ _))).trans ?_
  --> ⊢ ∫ (y : Fin n → Space) (x : Space), ((fun x => (∏ i, g i (x i)) / ‖x i - x (i.succAbove j)‖) ∘ ⇑(MeasurableEquiv.piFinSuccAbove (fun x => Space) i).symm) (x, y) = …
  refine Eq.trans ?_ ((ip1 j (fun y => pot (g i) y*g (i.succAbove j) y) fun k => g (i.succAbove k)).trans ?_)
  --> ⊢ … = ∫ (x : Cf n), ∏ k, if k = j then pot (g i) (x k) * g (i.succAbove j) (x k) else g (i.succAbove k) (x k)
  · ic r; rw [pite]; simp [Fin.prod_univ_succAbove _ i]; rw [mul_assoc,mul_prod_erase _ (fun k => g (i.succAbove k) (r k)) (mem_univ j),pot,← integral_mul_const]; ic y; rw [norm_sub_rev]; /-> r : Fin n → Space;  y : Space  ⊢ (g i y * ∏ x, g (i.succAbove x) (r x)) / ‖r j - y‖ = g i y / ‖r j - y‖ * ∏ x, g (i.succAbove x) (r x) -/ ring
  --> ⊢ (∏ k, if k = j then ∫ (y : Space), pot (g i) y * g (i.succAbove j) y else ∫ (y : Space), g (i.succAbove k) y) = …
  · rw [pite,mul_comm]; congr 1; simp only [← filter_ne',prod_filter]; /-> ⊢ (∏ a, if a ≠ j then ∫ (y : Space), g (i.succAbove a) y else 1) = ∏ a, if a ≠ i then if a ≠ i.succAbove j then ∫ (y : Space), g a y else 1 else 1 -/ simp [Fin.prod_univ_succAbove _ i]
variable (s:Fin n → Fin 2) (φ:Fin n → Space → ℝ)
def co (σ:Perm (Fin n)) : ℝ := if ∀ i,s (σ i)=s i then (Perm.sign σ:ℤ) else 0
def ZZ := ∑ σ,co s σ^2
lemma Zp : 0<ZZ s := sum_pos' (fun _ _ => sq_nonneg _) ⟨1,by simp [co]⟩
def cn (σ) := co s σ/√(ZZ s)
lemma cn1 : ∑ σ,cn s σ^2=1 := by simp only [cn,div_pow,sq_sqrt (Zp s).le,← sum_div]; /-> ⊢ (∑ i, co s i ^ 2) / ZZ s = 1 -/ exact div_self (Zp s).ne'
lemma cns {σ} (h:cn s σ≠0) (i) : s (σ i)=s i := by by_contra k; /-> k : ¬s (σ i) = s i  ⊢ False -/ exact h (by rw [cn,co,if_neg (fun h => k (h i)),zero_div])
lemma cnw {i j} (e:i≠j) (h:s i=s j) (σ) : cn s (σ*swap i j)= -cn s σ := by
  have : (∀ k,s (σ (swap i j k))=s k) ↔ ∀ k,s (σ k)=s k := by
    rw [← (swap i j).forall_congr_right]; /-> ⊢ (∀ (a : Fin n), s (σ ((swap i j) ((swap i j) a))) = s ((swap i j) a)) ↔ ∀ (k : Fin n), s (σ k) = s k -/ simp [apply_swap_eq_self h]
  simp [cn,co,this,e]; /-> ⊢ (if ∀ (k : Fin n), s (σ k) = s k then -↑↑(Perm.sign σ) else 0) / √(ZZ s) = -((if ∀ (i : Fin n), s (σ i) = s i then ↑↑(Perm.sign σ) else 0) / √(ZZ s)) -/ split_ifs <;> ring
def SL (x:Cf n) := ∑ σ,cn s σ*∏ k,φ (σ k) (x k)
lemma SLsq (u:Fin n → Fin n → Space → ℝ) (x:Cf n) : (∑ σ,cn s σ*∏ k,u k (σ k) (x k))^2=∑ p:Perm (Fin n)×Perm (Fin n),(cn s p.1*cn s p.2)*∏ k,u k (p.1 k) (x k)*u k (p.2 k) (x k) := by
  rw [sq,sum_mul_sum,Fintype.sum_prod_type]; sc a; sc b; rw [prod_mul_distrib]; /-> a : Perm (Fin n);  x✝¹ : a ∈ univ;  b : Perm (Fin n);  x✝ : b ∈ univ  ⊢ (cn s a * ∏ k, u k (a k) (x k)) * (cn s b * ∏ k, u k (b k) (x k)) = cn s a * cn s b * ((∏ x_1, u x_1 (a x_1) (x x_1)) * ∏ x_1, u x_1 (b x_1) (x x_1)) -/ ring
variable {s φ} (o:∀ a b,s a=s b → ∫ y,φ a y*φ b y=if a=b then 1 else 0)
include o
lemma ov0 (t:Finset (Fin n)) (σ τ) : cn s σ*cn s τ*∏ k∈t,∫ y,φ (σ k) y*φ (τ k) y=if ∀ k∈t,σ k=τ k then cn s σ*cn s τ else 0 := by
  by_cases a:cn s σ=0; simp [a]; by_cases b:cn s τ=0; /-> a : ¬cn s σ = 0;  b : cn s τ = 0 -/ simp [b]
  --> a : ¬cn s σ = 0;  b : ¬cn s τ = 0
  simp [o _ _ ((cns s a _).trans (cns s b _).symm),prod_boole]
lemma one (h:∀ a,Nice (φ a)) {u:Fin n → Fin n → Space → ℝ} (hu:∀ a b,Nice (u a b)) : ∑ i,∫ x:Cf n,∑ p:Perm (Fin n)×Perm (Fin n),(cn s p.1*cn s p.2)*∏ k,(if k=i then u (p.1 i) (p.2 i) (x k) else φ (p.1 k) (x k)*φ (p.2 k) (x k))=∑ a,∫ y,u a a y := by
  trans ∑ i,∑ σ,cn s σ^2*∫ y,u (σ i) (σ i) y
  --> ⊢ … = ∑ i, ∑ σ, cn s σ ^ 2 * ∫ (y : Space), u (σ i) (σ i) y
  · sc i; rw [ilin,Fintype.sum_prod_type]
    --> i : Fin n;  x✝ : i ∈ univ
    --> ⊢ (∑ x, ∑ y, cn s (x, y).1 * cn s (x, y).2 * ∫ (x_1 : Cf n), ∏ k, if k = i then u ((x, y).1 i) ((x, y).2 i) (x_1 k) else φ ((x, y).1 k) (x_1 k) * φ ((x, y).2 k) (x_1 k)) = …
    · sc σ
      --> σ : Perm (Fin n);  x✝ : σ ∈ univ
      --> ⊢ (∑ y, cn s σ * cn s y * ∫ (x : Cf n), ∏ k, if k = i then u (σ i) (y i) (x k) else φ (σ k) (x k) * φ (y k) (x k)) = …
      have q (τ:Perm (Fin n)) : (∀ k∈univ.erase i,σ k=τ k) ↔ σ=τ := ⟨fun h => Equiv.ext fun k => by
        --> τ : Perm (Fin n);  h : ∀ k ∈ univ.erase i, σ k = τ k;  k : Fin n  ⊢ σ k = τ k
        obtain ⟨j,e⟩ := σ.surjective (τ i); have := h j; have := h k; have := τ.injective (a₁:=j) (a₂:=i); grind,by simp +contextual⟩
      have e (τ:Perm (Fin n)) := ip1 i (u (σ i) (τ i)) fun k y => φ (σ k) y*φ (τ k) y
      --> e : ∀ (τ : Perm (Fin n)), (∫ (x : Cf n), ∏ k, if k = i then u (σ i) (τ i) (x k) else φ (σ k) (x k) * φ (τ k) (x k)) = ∏ k, if k = i then ∫ (y : Space), u (σ i) (τ i) y else ∫ (y : Space), φ (σ k) y * φ (τ k) y
      simp only [e]; simp only [pite,mul_left_comm (_*_),ov0 o,q]; simp; /-> ⊢ (∫ (y : Space), u (σ i) (σ i) y) * (cn s σ * cn s σ) = cn s σ ^ 2 * ∫ (y : Space), u (σ i) (σ i) y -/ ring
    --> i : Fin n;  x✝ : i ∈ univ
    --> ⊢ ∀ (i_1 : Perm (Fin n) × Perm (Fin n)), Nice fun x => ∏ k, if k = i then u (i_1.1 i) (i_1.2 i) (x k) else φ (i_1.1 k) (x k) * φ (i_1.2 k) (x k)
    · intro p; /-> p : Perm (Fin n) × Perm (Fin n)  ⊢ Nice fun x => ∏ k, if k = i then u (p.1 i) (p.2 i) (x k) else φ (p.1 k) (x k) * φ (p.2 k) (x k) -/ exact nprod (g:=fun k y => if k=i then u (p.1 i) (p.2 i) y else φ (p.1 k) y*φ (p.2 k) y) fun k => by split_ifs; /-> k : Fin n;  h✝ : k = i  ⊢ Nice fun y => u (p.1 i) (p.2 i) y -/ exacts [hu _ _,(h _).mul (h _).bd]
  --> ⊢ ∑ i, ∑ σ, cn s σ ^ 2 * ∫ (y : Space), u (σ i) (σ i) y = ∑ a, ∫ (y : Space), u a a y
  rw [sum_comm]; /-> ⊢ ∑ y, ∑ x, cn s y ^ 2 * ∫ (y_1 : Space), u (y x) (y x) y_1 = ∑ a, ∫ (y : Space), u a a y -/ simp only [← mul_sum,fun σ:Perm (Fin n) => σ.sum_comp univ (fun a => ∫ y,u a a y) (by simp),← sum_mul,cn1,one_mul]
lemma onev (h:∀ a,Nice (φ a)) (b:Bd f) : ∑ i,∫ x,f (x i)*SL s φ x^2=∑ a,∫ y,f y*φ a y^2 := by
  simp only [sq (φ _ _)]; rw [← one o h fun a c => ((h a).mul (h c).bd).lmul b]; sc i; ic x
  --> i : Fin n;  x✝ : i ∈ univ;  x : Cf n
  --> ⊢ f (x i) * SL s φ x ^ 2 = ∑ p, cn s p.1 * cn s p.2 * ∏ k, if k = i then f (x k) * (φ (p.1 i) (x k) * φ (p.2 i) (x k)) else φ (p.1 k) (x k) * φ (p.2 k) (x k)
  rw [SL,SLsq s fun _ => φ,mul_sum]; sc p; rw [pite,← mul_prod_erase _ _ (mem_univ i)]; /-> p : Perm (Fin n) × Perm (Fin n);  x✝ : p ∈ univ  ⊢ f (x i) * (cn s p.1 * cn s p.2 * (φ (p.1 i) (x i) * φ (p.2 i) (x i) * ∏ x_1 ∈ univ.erase i, φ (p.1 x_1) (x x_1) * φ (p.2 x_1) (x x_1))) = cn s p.1 * cn s p.2 * (f (x i) * (φ (p.1 i) (x i) * φ (p.2 i) (x i)) * ∏ k ∈ univ.erase i, φ (p.1 k) (x k) * φ (p.2 k) (x k)) -/ ring
lemma onek (h:∀ a,Sm (φ a)) (v) : ∑ i,∫ x,fderiv ℝ (SL s φ) x (Pi.single i v)^2=∑ a,∫ y,fderiv ℝ (φ a) y v^2 := by
  conv_rhs => simp only [sq]
  --> ⊢ … = ∑ x, ∫ (y : Space), (fderiv ℝ (φ x) y) v * (fderiv ℝ (φ x) y) v
  rw [← one o (fun a => (h a).n) fun a c => ((h a).d v).n.mul ((h c).d v).n.bd]; sc i; ic x
  --> i : Fin n;  x✝ : i ∈ univ;  x : Cf n
  --> ⊢ … = ∑ p, cn s p.1 * cn s p.2 * ∏ k, if k = i then (fderiv ℝ (φ (p.1 i)) (x k)) v * (fderiv ℝ (φ (p.2 i)) (x k)) v else φ (p.1 k) (x k) * φ (p.2 k) (x k)
  have d : HasFDerivAt (SL s φ) _ x := HasFDerivAt.fun_sum fun σ _ => (HasFDerivAt.finset_prod (g:=fun k (x:Cf n) => φ (σ k) (x k)) fun k _ => ((h (σ k)).df (x k)).hasFDerivAt.comp x (hasFDerivAt_apply (𝕜:=ℝ) k x)).const_mul (cn s σ)
  --> d : HasFDerivAt (SL s φ) (∑ i, cn s i • ∑ i_1, (∏ j ∈ univ.erase i_1, φ (i j) (x j)) • fderiv ℝ (φ (i i_1)) (x i_1) ∘SL ContinuousLinearMap.proj i_1) x
  refine Eq.trans ?_ ((SLsq s (fun k a y => if k=i then fderiv ℝ (φ a) y v else φ a y) x).trans ?_)
  --> ⊢ … = (∑ σ, cn s σ * ∏ k, if k = i then (fderiv ℝ (φ (σ k)) (x k)) v else φ (σ k) (x k)) ^ 2
  · rw [d.fderiv]; congr 1; /-> ⊢ (∑ i, cn s i • ∑ i_1, (∏ j ∈ univ.erase i_1, φ (i j) (x j)) • fderiv ℝ (φ (i i_1)) (x i_1) ∘SL ContinuousLinearMap.proj i_1) (Pi.single i v) = ∑ σ, … -/ simp [pite,Pi.single_apply,apply_ite (fderiv ℝ _ _),mul_comm]
  --> ⊢ (∑ p, cn s p.1 * cn s p.2 * ∏ k, (if k = i then (fderiv ℝ (φ (p.1 k)) (x k)) v else φ (p.1 k) (x k)) * if k = i then (fderiv ℝ (φ (p.2 k)) (x k)) v else φ (p.2 k) (x k)) = …
  · sc p; congr! 2 with k; /-> p : Perm (Fin n) × Perm (Fin n);  x✝ : p ∈ univ;  k : Fin n;  a✝ : k ∈ univ  ⊢ ((if k = i then (fderiv ℝ (φ (p.1 k)) (x k)) v else φ (p.1 k) (x k)) * if k = i then (fderiv ℝ (φ (p.2 k)) (x k)) v else φ (p.2 k) (x k)) = if k = i then (fderiv ℝ (φ (p.1 i)) (x k)) v * (fderiv ℝ (φ (p.2 i)) (x k)) v else φ (p.1 k) (x k) * φ (p.2 k) (x k) -/ split_ifs with e <;> simp [e]
omit o
def WX {ι:Type} (s:ι → Fin 2) (φ:ι → Space → ℝ) (a b) := DD (fun y => φ a y^2) (fun y => φ b y^2)-if s a=s b then DD (fun y => φ a y*φ b y) (fun y => φ a y*φ b y) else 0
lemma slater {s:Fin (n+1) → Fin 2} {φ:Fin (n+1) → Space → ℝ} (o:∀ a b,s a=s b → ∫ y,φ a y*φ b y=if a=b then 1 else 0) (h:∀ a,Sm (φ a)) (up) (hs:∀ i j:Fin (n+1),(i.val<up ↔ j.val<up) → s i=s j) (b:Nice f) :
    IsState (n+1) up (SL s φ) ∧ energy (VV f) (SL s φ)=(∑ a,∑ k,∫ y,fderiv ℝ (φ a) y (ee k)^2)/2+(∑ a,∑ b,WX s φ a b)/2-∑ a,DD f (fun y => φ a y^2)+DD f f/2 := by
  have N (a) := (h a).n
  --> N : ∀ (a : Fin (n + 1)), Nice (φ a)
  have sm : Sm (SL s φ) := by
    constructor
    --> ⊢ ContDiff ℝ (↑⊤) (SL s φ)
    · exact ContDiff.sum fun σ _ => contDiff_const.mul (contDiff_prod fun k _ => (h _).1.comp (by fun_prop))
    --> ⊢ HasCompactSupport (SL s φ)
    refine .intro (isCompact_univ_pi fun _ => isCompact_iUnion fun a => (h a).2) fun x hx => ?_
    --> x : Cf (n + 1);  hx : x ∉ Set.univ.pi fun x => ⋃ i, tsupport (φ i)  ⊢ SL s φ x = 0
    simp at hx; obtain ⟨i,hi⟩ := hx
    --> i : Fin (n + 1);  hi : ∀ (x_1 : Fin (n + 1)), x i ∉ tsupport (φ x_1)
    exact sum_eq_zero fun σ _ => by rw [prod_eq_zero (mem_univ i) (image_eq_zero_of_notMem_tsupport (f:=φ (σ i)) (hi _)),mul_zero]
  have o1 : ∫ x,SL s φ x^2=1 := by
    have := onev o N (.const 1); simp [sq (φ _ _),o] at this; /-> this : (↑n + 1) * ∫ (x : Cf (n + 1)), SL s φ x ^ 2 = ↑n + 1 -/ exact mul_left_cancel₀ (a:=(n:ℝ)+1) (by positivity) (by linarith)
  refine ⟨⟨sm.1,sm.2,fun i j e k x => ?_,o1⟩,?_⟩
  --> i j : Fin (n + 1);  e : i ≠ j;  k : ↑i < up ↔ ↑j < up;  x : Fin (n + 1) → Space
  --> ⊢ SL s φ (x ∘ ⇑(swap i j)) = -SL s φ x
  · rw [SL,SL,← Equiv.sum_comp (Equiv.mulRight (swap i j)),← sum_neg_distrib]; sc σ
    --> σ : Perm (Fin (n + 1));  x✝ : σ ∈ univ
    --> ⊢ cn s ((Equiv.mulRight (swap i j)) σ) * ∏ k, φ (((Equiv.mulRight (swap i j)) σ) k) ((x ∘ ⇑(swap i j)) k) = -(cn s σ * ∏ k, φ (σ k) (x k))
    simp [cnw s e (hs i j k)]; left; /-> ⊢ ∏ k, φ (σ ((swap i j) k)) (x ((swap i j) k)) = ∏ k, φ (σ k) (x k) -/ exact Equiv.prod_comp (swap i j) fun k => φ (σ k) (x k)
  --> ⊢ energy (VV f) (SL s φ) = ((∑ a, ∑ k, ∫ (y : Space), (fderiv ℝ (φ a) y) (ee k) ^ 2) / 2 + (∑ a, ∑ b, WX s φ a b) / 2 - ∑ a, DD f fun y => φ a y ^ 2) + DD f f / 2
  have two (i j) (e:j≠i) : ∫ x,SL s φ x^2/‖x i-x j‖=∑ σ,cn s σ^2*WX s φ (σ i) (σ j) := by
    have M (p:Perm (Fin (n+1))×Perm (Fin (n+1))) (k) := (N (p.1 k)).mul (N (p.2 k)).bd
    --> M : ∀ (p : Perm (Fin (n + 1)) × Perm (Fin (n + 1))) (k : Fin (n + 1)), Nice fun x => φ (p.1 k) x * φ (p.2 k) x
    simp only [SL,SLsq s fun _ => φ,sum_div,mul_div_assoc]
    --> ⊢ ∫ (x : Cf (n + 1)), ∑ x_1, cn s x_1.1 * cn s x_1.2 * ((∏ k, φ (x_1.1 k) (x k) * φ (x_1.2 k) (x k)) / ‖x i - x j‖) = …
    rw [integral_finset_sum _ fun p _ => (singN (nprod (M p)) i j).const_mul _]; simp only [integral_const_mul]
    --> ⊢ ∑ x, cn s x.1 * cn s x.2 * ∫ (a : Cf (n + 1)), (∏ i, φ (x.1 i) (a i) * φ (x.2 i) (a i)) / ‖a i - a j‖ = …
    rw [Fintype.sum_prod_type]; sc σ
    --> σ : Perm (Fin (n + 1));  x✝ : σ ∈ univ
    --> ⊢ ∑ y, cn s σ * cn s y * ∫ (a : Cf (n + 1)), (∏ i, φ (σ i) (a i) * φ (y i) (a i)) / ‖a i - a j‖ = cn s σ ^ 2 * WX s φ (σ i) (σ j)
    have q (τ) := ip2 (M (σ,τ)) e
    --> q : ∀ (τ : Perm (Fin (n + 1))), ∫ (x : Cf (n + 1)), (∏ k, φ ((σ, τ).1 k) (x k) * φ ((σ, τ).2 k) (x k)) / ‖x i - x j‖ = (∏ k ∈ (univ.erase i).erase j, ∫ (y : Space), φ ((σ, τ).1 k) y * φ ((σ, τ).2 k) y) * DD (fun x => φ ((σ, τ).1 i) x * φ ((σ, τ).2 i) x) fun x => φ ((σ, τ).1 j) x * φ ((σ, τ).2 j) x
    dsimp only at q; simp only [q,← mul_assoc,ov0 o]
    --> q : ∀ (τ : Perm (Fin (n + 1))), ∫ (x : Cf (n + 1)), (∏ k, φ (σ k) (x k) * φ (τ k) (x k)) / ‖x i - x j‖ = (∏ k ∈ (univ.erase i).erase j, ∫ (y : Space), φ (σ k) y * φ (τ k) y) * DD (fun x => φ (σ i) x * φ (τ i) x) fun x => φ (σ j) x * φ (τ j) x
    --> ⊢ (∑ x, (if ∀ k ∈ (univ.erase i).erase j, σ k = x k then cn s σ * cn s x else 0) * DD (fun x_1 => φ (σ i) x_1 * φ (x i) x_1) fun x_1 => φ (σ j) x_1 * φ (x j) x_1) = cn s σ ^ 2 * WX s φ (σ i) (σ j)
    rw [Fintype.sum_eq_add σ (σ*swap i j) (by simp [e.symm]),if_pos (by simp),if_pos (by simp +contextual [swap_apply_def])]
    --> ⊢ ((cn s σ * cn s σ * DD (fun x => φ (σ i) x * φ (σ i) x) fun x => φ (σ j) x * φ (σ j) x) + cn s σ * cn s (σ * swap i j) * DD (fun x => φ (σ i) x * φ ((σ * swap i j) i) x) fun x => φ (σ j) x * φ ((σ * swap i j) j) x) = cn s σ ^ 2 * WX s φ (σ i) (σ j)
    · by_cases z:cn s σ=0; /-> z : cn s σ = 0 -/ simp [z]
      --> z : ¬cn s σ = 0
      simp only [WX,cns s z]; split_ifs with k
      --> k : s i = s j
      --> ⊢ … = cn s σ ^ 2 * ((DD (fun y => φ (σ i) y ^ 2) fun y => φ (σ j) y ^ 2) - DD (fun y => φ (σ i) y * φ (σ j) y) fun y => φ (σ i) y * φ (σ j) y)
      · simp [cnw s e.symm k,sq,mul_comm (φ (σ j) _)]; /-> ⊢ … + -(cn s σ * cn s σ * DD (fun x => φ (σ i) x * φ (σ j) x) fun x => φ (σ i) x * φ (σ j) x) = cn s σ * cn s σ * ((DD (fun y => φ (σ i) y * φ (σ i) y) fun x => φ (σ j) x * φ (σ j) x) - DD (fun x => φ (σ i) x * φ (σ j) x) fun x => φ (σ i) x * φ (σ j) x) -/ ring
      --> k : ¬s i = s j  ⊢ … = cn s σ ^ 2 * ((DD (fun y => φ (σ i) y ^ 2) fun y => φ (σ j) y ^ 2) - 0)
      · have : cn s (σ*swap i j)=0 := by by_contra w; /-> w : ¬cn s (σ * swap i j) = 0  ⊢ False -/ exact k (by simpa [cns s z] using cns s w j)
        simp [this,sq]
    --> ⊢ ∀ (x : Perm (Fin (n + 1))), x ≠ σ ∧ x ≠ σ * swap i j → (… * …) = 0
    rintro τ ⟨a,c⟩; rw [if_neg,zero_mul]; intro H
    --> τ : Perm (Fin (n + 1));  a : τ ≠ σ;  c : τ ≠ σ * swap i j
    --> H : ∀ k ∈ (univ.erase i).erase j, σ k = τ k  ⊢ False
    obtain ⟨t,rfl⟩ := mul_left_surjective σ τ
    --> t : Perm (Fin (n + 1));  a : (fun x => σ * x) t ≠ σ;  c : (fun x => σ * x) t ≠ σ * swap i j
    --> H : ∀ k ∈ (univ.erase i).erase j, σ k = ((fun x => σ * x) t) k
    simp at H a c
    --> H : ∀ (k : Fin (n + 1)), ¬k = j → ¬k = i → k = t k;  a : ¬t = 1;  c : ¬t = swap i j
    have u := H (t i); have v := H (t j); simp at u v
    --> u : ¬t i = j → ¬t i = i → i = t i;  v : ¬t j = j → ¬t j = i → j = t j
    have w := t.injective.ne e
    --> w : t j ≠ t i
    by_cases z:t i=i
    --> z : t i = i
    · exact a (Equiv.ext fun k => by have := H k; simp; /-> k : Fin (n + 1);  this : ¬k = j → ¬k = i → k = t k  ⊢ t k = k -/ grind)
    --> z : ¬t i = i
    · exact c (Equiv.ext fun k => by have := H k; rw [swap_apply_def]; /-> k : Fin (n + 1);  this : ¬k = j → ¬k = i → k = t k  ⊢ t k = if k = i then j else if k = j then i else k -/ grind)
  have P : ∫ x,PS (fun z => 1/‖z‖) x*SL s φ x^2=(∑ a,∑ b,WX s φ a b)/2 := by
    trans ∑ i,∑ j∈Iio i,∑ σ,cn s σ^2*WX s φ (σ i) (σ j)
    --> ⊢ … = ∑ i, ∑ j < i, ∑ σ, cn s σ ^ 2 * WX s φ (σ i) (σ j)
    · simp only [PS,sum_mul,one_div_mul_eq_div]; rw [integral_finset_sum _ fun i _ => integrable_finset_sum _ fun j _ => singN sm.n.sq i j]; sc i
      --> i : Fin (n + 1);  x✝ : i ∈ univ
      --> ⊢ ∫ (a : Cf (n + 1)), ∑ i_1 < i, SL s φ a ^ 2 / ‖a i - a i_1‖ = ∑ j < i, ∑ σ, cn s σ ^ 2 * WX s φ (σ i) (σ j)
      rw [integral_finset_sum _ fun j _ => singN sm.n.sq i j]; sc j; /-> j : Fin (n + 1);  x✝ : j ∈ Iio i  ⊢ ∫ (a : Cf (n + 1)), SL s φ a ^ 2 / ‖a i - a j‖ = ∑ σ, cn s σ ^ 2 * WX s φ (σ i) (σ j) -/ exact two i j (mem_Iio.1 ‹_›).ne
    --> ⊢ ∑ i, ∑ j < i, ∑ σ, cn s σ ^ 2 * WX s φ (σ i) (σ j) = (∑ a, ∑ b, WX s φ a b) / 2
    rw [← one_mul (_/2),← cn1 s,sum_mul]; simp only [sum_comm (α:=Perm (Fin (n+1))),← mul_sum]; sc σ; congr 1
    --> σ : Perm (Fin (n + 1));  x✝ : σ ∈ univ
    --> ⊢ ∑ i, ∑ i_1 < i, WX s φ (σ i) (σ i_1) = (∑ a, ∑ b, WX s φ a b) / 2
    have := tri (fun i j => WX s φ (σ i) (σ j)) fun i j => by simp only [WX,DDc (N (σ i)).sq (N _).sq,eq_comm,mul_comm]
    --> this : ∑ i, ∑ j, WX s φ (σ i) (σ j) = 2 * ∑ i, ∑ j < i, WX s φ (σ i) (σ j) + ∑ i, WX s φ (σ i) (σ i)
    have z (a) : WX s φ a a=0 := by simp [WX,sq]
    simp [z,Equiv.sum_comp σ (WX s φ _),Equiv.sum_comp σ fun a => ∑ b,WX s φ a b] at this; /-> this : ∑ i, ∑ b, WX s φ i b = 2 * ∑ i, ∑ j < i, WX s φ (σ i) (σ j) -/ linarith
  have B (i) := sm.n.sq.lmul ((potb b).comp fun x:Cf (n+1) => x i)
  --> B : ∀ (i : Fin (n + 1)), Nice fun x => pot f (x i) * SL s φ x ^ 2
  simp only [energy,kinetic,VV,add_mul,sub_mul,sum_mul]
  --> ⊢ (1 / 2 * ∫ (x : Fin (n + 1) → Space), ∑ i, ∑ k, (fderiv ℝ (SL s φ) x) (Pi.single i (EuclideanSpace.single k 1)) ^ 2) + ∫ (x : Fin (n + 1) → Space), PS (fun z => 1 / ‖z‖) x * SL s φ x ^ 2 - ∑ i, pot f (x i) * SL s φ x ^ 2 + (∫ (z : Space), pot f z * f z) / 2 * SL s φ x ^ 2 = …
  rw [integral_add (by exact (PSi sm.n.sq).sub (Nice.sum B).int) (sm.n.sq.smul _).int,integral_sub (PSi sm.n.sq) (Nice.sum B).int,P,isum B,onev o N (potb b),integral_const_mul,o1,isum fun i => .sum fun k => (sm.d _).n.sq]
  --> ⊢ (1 / 2 * ∑ i, ∫ (x : Cf (n + 1)), ∑ i_1, (fderiv ℝ (SL s φ) x) (Pi.single i (EuclideanSpace.single i_1 1)) ^ 2) + (((∑ a, ∑ b, WX s φ a b) / 2 - ∑ a, ∫ (y : Space), pot f y * φ a y ^ 2) + (∫ (z : Space), pot f z * f z) / 2 * 1) = …
  simp only [isum fun k:Fin 3 => (sm.d _).n.sq,sum_comm (α:=Fin 3),onek o h,DD]; /-> ⊢ (1 / 2 * ∑ x, ∑ a, ∫ (y : Space), (fderiv ℝ (φ a) y) (EuclideanSpace.single x 1) ^ 2) + … = ((∑ y, ∑ x, ∫ (y_1 : Space), (fderiv ℝ (φ x) y_1) (ee y) ^ 2) / 2 + (∑ a, ∑ b, WX s φ a b) / 2 - ∑ a, ∫ (x : Space), pot f x * φ a x ^ 2) + (∫ (z : Space), pot f z * f z) / 2 -/ ring
lemma hf {ι:Type} [Fintype ι] [DecidableEq ι] {φ:ι → Space → ℝ} (o:∀ a b,∫ y,φ a y*φ b y=if a=b then 1 else 0) (h:∀ a,Sm (φ a)) (b:Nice f) (N) (N0:0<N) (c:N=2*Fintype.card ι) (hg:∀ x,g x=2*∑ a,φ a x^2) :
    ∃ ψ,IsState N (N/2) ψ ∧ energy (VV f) ψ=(∫ y,∑ k,∑ a,fderiv ℝ (φ a) y (ee k)^2)+DD (fun x => g x-f x) (fun x => g x-f x)/2-∫ p:Space×Space,(∑ a,φ a p.1*φ a p.2)^2/‖p.1-p.2‖ := by
  obtain ⟨n,rfl⟩ := Nat.exists_eq_add_one.2 N0
  --> n : ℕ;  N0 : 0 < n + 1;  c : n + 1 = 2 * Fintype.card ι  ⊢ ∃ ψ, IsState (n + 1) ((n + 1) / 2) ψ ∧ …
  let e : Fin (n+1) ≃ Fin 2×ι := (finCongr c).trans (finProdFinEquiv.symm.trans (.prodCongr (.refl _) (Fintype.equivFin ι).symm))
  have z (i) : (e i).1=0 ↔ i.val<(n+1)/2 := by simp [e,Fin.ext_iff,-Fin.val_eq_zero_iff]; /-> ⊢ Fintype.card ι = 0 ∨ ↑i < Fintype.card ι ↔ ↑i < (n + 1) / 2 -/ omega
  obtain ⟨a,E⟩ := slater (s:=fun i => (e i).1) (φ:=fun i => φ (e i).2) (fun a b k => by simp only [o,← e.injective.eq_iff,Prod.ext_iff,k,true_and]) (fun _ => h _) ((n+1)/2) (fun i j k => by rw [← z,← z] at k; omega) b
  --> a : IsState (n + 1) ((n + 1) / 2) (SL (fun i => (e i).1) fun i => φ (e i).2)
  --> E : energy (VV f) (SL (fun i => (e i).1) fun i => φ (e i).2) = ((∑ a, ∑ k, ∫ (y : Space), (fderiv ℝ (φ (e a).2) y) (ee k) ^ 2) / 2 + (∑ a, ∑ b, WX (fun i => (e i).1) (fun i => φ (e i).2) a b) / 2 - ∑ a, DD f fun y => φ (e a).2 y ^ 2) + DD f f / 2
  refine ⟨_,a,?_⟩
  --> ⊢ energy (VV f) (SL (fun i => (e i).1) fun i => φ (e i).2) = …
  have N (a) := (h a).n
  --> N : ∀ (a : ι), Nice (φ a)
  have G : g=fun x => ∑ a:Fin 2×ι,φ a.2 x^2 := by ext; /-> x✝ : Space  ⊢ g x✝ = ∑ a, φ a.2 x✝ ^ 2 -/ simp [hg,Fintype.sum_prod_type]
  have ng : Nice g := G ▸ .sum fun a => (N _).sq
  have D {u} (k:Nice u) : DD u g=2*∑ a,DD u fun y => φ a y^2 := by rw [G,DDs k fun a => (N _).sq]; /-> ⊢ (∑ i, DD u fun x => φ i.2 x ^ 2) = 2 * ∑ a, DD u fun y => φ a y ^ 2 -/ simp [Fintype.sum_prod_type]
  have X : ∫ p:Space×Space,(∑ a,φ a p.1*φ a p.2)^2/‖p.1-p.2‖=∑ a,∑ b,DD (fun y => φ a y*φ b y) (fun y => φ a y*φ b y) := by
    have i (a b) := singi (((N a).mul (N b).bd).prod ((N a).mul (N b).bd)) (fun x => x) measurable_id
    --> i : ∀ (a b : ι), Integrable (fun p => φ a p.1 * φ b p.1 * (φ a p.2 * φ b p.2) / ‖p.1 - p.2‖) volume
    simp only [sq,sum_mul_sum,sum_div]; conv_lhs => enter [2,p,2,a,2,b]; rw [mul_mul_mul_comm]
    --> ⊢ ∫ (p : Space × Space), ∑ a, ∑ b, φ a p.1 * φ b p.1 * (φ a p.2 * φ b p.2) / ‖p.1 - p.2‖ = …
    rw [integral_finset_sum _ fun a _ => integrable_finset_sum _ fun b _ => i a b]; sc a; rw [integral_finset_sum _ fun b _ => i a b]; sc b; rw [DDe]; /-> a : ι;  x✝¹ : a ∈ univ;  b : ι;  x✝ : b ∈ univ  ⊢ ∫ (a_1 : Space × Space), φ a a_1.1 * φ b a_1.1 * (φ a a_1.2 * φ b a_1.2) / ‖a_1.1 - a_1.2‖ = ∫ (x : Space) (y : Space), φ a x * φ b x * (φ a y * φ b y) / ‖x - y‖ -/ exact integral_prod _ (i a b)
  rw [E,X,DDsub (ng.sub b) ng b,DDc (ng.sub b) ng,DDc (ng.sub b) b,DDsub ng ng b,DDsub b ng b,DDc ng b,D b,D ng,isum fun k => .sum fun a => ((h a).d _).n.sq]
  simp only [DDc ng (N _).sq,D (N _).sq,isum fun a => ((h a).d _).n.sq,← e.symm.sum_comp,WX,apply_symm_apply,Fintype.sum_prod_type,sum_comm (γ:=Fin 3)]
  simp [sum_add_distrib,← mul_sum]; ring
end
noncomputable section
open MeasureTheory Real Filter Topology Set Metric
def RR : ℝ := (3/(8*π))^((3:ℕ)⁻¹:ℝ)
lemma RR0 : 0<RR := by unfold RR; /-> ⊢ 0 < (3 / (8 * π)) ^ (↑3)⁻¹ -/ positivity
lemma RR3 : RR^3=3/(8*π) := rpow_inv_natCast_pow (by positivity) (by simp)
abbrev Z3 := Fin 3 → ℤ
def qv (n:ℕ) (m:Z3) : Space := WithLp.toLp 2 fun k => m k/n
def hb (R:ℝ) : Set Space := ball 0 R ∩ {x | 0<x 0}
lemma qinj {n:ℕ} (h:0<n) : Function.Injective (qv n) := fun a b e => by simpa [qv,funext_iff,h.ne'] using e
lemma hfin (R) (n:ℕ) (h:0<n) : {m | qv n m∈hb R}.Finite := by
  refine (finite_Icc (fun _ => -⌈R*n⌉) (fun _ => ⌈R*n⌉:Z3)).subset fun m k => ?_
  --> m : Fin 3 → ℤ;  k : m ∈ {m | qv n m ∈ hb R}  ⊢ m ∈ Icc (fun x => -⌈R * ↑n⌉) fun x => ⌈R * ↑n⌉
  have this (i:Fin 3) : |m  i|≤⌈R*n⌉ := by
    have := (PiLp.norm_apply_le _ i).trans (mem_ball_zero_iff.1 k.1).le
    --> this : ‖(qv n m).ofLp i‖ ≤ R
    simp [qv] at this; rw [div_le_iff₀ (by positivity)] at this; /-> this : |↑(m i)| ≤ R * ↑n -/ exact_mod_cast this.trans (Int.le_ceil _)
  exact ⟨fun i => (abs_le.1 (this i)).1,fun i => (abs_le.1 (this i)).2⟩
def LB (R:ℝ) (n:ℕ) : Finset Z3 := if h:0<n then (hfin R n h).toFinset else ∅
lemma mLB (R n m) : m∈LB R n ↔ 0<n ∧ qv n m∈hb R := by unfold LB; /-> ⊢ (m ∈ if h : 0 < n then ⋯.toFinset else ∅) ↔ 0 < n ∧ qv n m ∈ hb R -/ split_ifs with h <;> simp [h]
variable {f:Space → ℝ}
lemma riem (R) (c:Continuous f) (e:∀ x,f (-x)=f x) : Tendsto (fun n:ℕ => (∑ m∈LB R n,f (qv n m))/n^3) atTop (𝓝 ((∫ x in ball 0 R,f x)/2)) := by
  have M : MeasurableSet {x:Space | 0<x 0} := measurableSet_lt (by fun_prop) (by fun_prop)
  have M' : MeasurableSet (hb R) := measurableSet_ball.inter M
  have C : Convex ℝ (hb R) := (convex_ball _ _).inter (convex_halfSpace_gt ⟨fun _ _ => rfl,fun _ _ => rfl⟩ _)
  have t := tendsto_tsum_div_pow_atTop_integral (WithLp.toLp 2 ⁻¹' hb R) (fun x => f (WithLp.toLp 2 x)) (by fun_prop)
    ((PiLp.antilipschitzWith_toLp 2 _).isBounded_preimage (isBounded_ball.subset inter_subset_left)) (M'.preimage (by fun_prop))
    ((C.is_linear_preimage (f:=WithLp.toLp 2) ⟨fun _ _ => rfl,fun _ _ => rfl⟩).addHaar_frontier _)
  --> t : Tendsto (fun n => (∑' (x : ↑(WithLp.toLp 2 ⁻¹' hb R ∩ (↑n)⁻¹ • ↑(Submodule.span ℤ (range ⇑(Pi.basisFun ℝ (Fin 3)))))), f (WithLp.toLp 2 ↑x)) / ↑n ^ Fintype.card (Fin 3)) atTop (𝓝 (∫ (x : Fin 3 → ℝ) in WithLp.toLp 2 ⁻¹' hb R, f (WithLp.toLp 2 x)))
  rw [(PiLp.volume_preserving_toLp (Fin 3)).setIntegral_preimage_emb (MeasurableEquiv.toLp 2 _).measurableEmbedding] at t
  --> t : Tendsto … atTop (𝓝 (∫ (y : WithLp 2 (Fin 3 → ℝ)) in hb R, f y ∂volume))
  have i : Integrable ((hb R).indicator f) := ((c.locallyIntegrable.integrableOn_isCompact (isCompact_closedBall 0 R)).mono_set (inter_subset_left.trans ball_subset_closedBall)).integrable_indicator M'
  have h : ∫ x in ball 0 R,f x=∫ x,(hb R).indicator f x+(hb R).indicator f (-x) := by
    rw [← integral_indicator measurableSet_ball]; apply integral_congr_ae
    --> ⊢ (ball 0 R).indicator f =ᵐ[volume] fun a => (hb R).indicator f a + (hb R).indicator f (-a)
    filter_upwards [(PiLp.volume_preserving_ofLp (Fin 3)).quasiMeasurePreserving.ae (Measure.ae_eval_ne (fun _ => volume) 0 0)] with x h
    --> x : Space;  h : x.ofLp 0 ≠ 0
    --> ⊢ (ball 0 R).indicator f x = (hb R).indicator f x + (hb R).indicator f (-x)
    simp [indicator,hb,e]; /-> ⊢ (if ‖x‖ < R then f x else 0) = (if ‖x‖ < R ∧ 0 < x.ofLp 0 then f x else 0) + if ‖x‖ < R ∧ x.ofLp 0 < 0 then f x else 0 -/ grind
  rw [h,integral_add i i.comp_neg,integral_neg_eq_self,add_self_div_two,integral_indicator M']
  --> ⊢ Tendsto (fun n => (∑ m ∈ LB R n, f (qv n m)) / ↑n ^ 3) atTop (𝓝 (∫ (x : Space) in hb R, f x ∂volume))
  refine t.congr' ?_; filter_upwards [eventually_gt_atTop 0] with n h
  --> n : ℕ;  h : 0 < n
  --> ⊢ (∑' (x : ↑(WithLp.toLp 2 ⁻¹' hb R ∩ (↑n)⁻¹ • ↑(Submodule.span ℤ (range ⇑(Pi.basisFun ℝ (Fin 3)))))), f (WithLp.toLp 2 ↑x)) / ↑n ^ Fintype.card (Fin 3) = (∑ m ∈ LB R n, f (qv n m)) / ↑n ^ 3
  have : NeZero n := ⟨h.ne'⟩
  have z : (n:ℝ)≠0 := by positivity
  congr 1; rw [← Finset.tsum_subtype]; symm
  --> ⊢ ∑' (x : ↥(LB R n)), f (qv n ↑x) = ∑' (x : …), f (WithLp.toLp 2 ↑x)
  have K := @BoxIntegral.unitPartition.mem_smul_span_iff (Fin 3) n _ _
  --> K : ∀ {v : Fin 3 → ℝ}, v ∈ (↑n)⁻¹ • Submodule.span ℤ (range ⇑(Pi.basisFun ℝ (Fin 3))) ↔ ∀ (i : Fin 3), ↑n * v i ∈ range ⇑(algebraMap ℤ ℝ)
  refine (Equiv.ofBijective (fun m:LB R n => (⟨(qv n m).ofLp,((mLB ..).1 m.2).2,K.2 fun i => ⟨m.1 i,by simp [qv]; field_simp⟩⟩:↥(_∩_:Set (Fin 3 → ℝ)))) ⟨fun a b e => ?_,?_⟩).tsum_eq fun x => f (WithLp.toLp 2 x.1)
  --> a b : ↥(LB R n);  e : (fun m => ⟨(qv n ↑m).ofLp, ⋯⟩) a = (fun m => ⟨(qv n ↑m).ofLp, ⋯⟩) b  ⊢ a = b
  · exact Subtype.ext (qinj h (WithLp.ofLp_injective 2 (congrArg Subtype.val e)))
  --> ⊢ Function.Surjective fun m => ⟨(qv n ↑m).ofLp, ⋯⟩
  · rintro ⟨x,a,b⟩; choose m hm using K.1 b
    --> x : Fin 3 → ℝ;  a : x ∈ WithLp.toLp 2 ⁻¹' hb R
    --> b : x ∈ ↑((↑n)⁻¹ • Submodule.span ℤ (range ⇑(Pi.basisFun ℝ (Fin 3))));  m : Fin 3 → ℤ
    --> hm : ∀ (i : Fin 3), (algebraMap ℤ ℝ) (m i) = ↑n * x i
    --> ⊢ ∃ a_1, (fun m => ⟨(qv n ↑m).ofLp, ⋯⟩) a_1 = ⟨x, ⋯⟩
    have : qv n m=WithLp.toLp 2 x := by ext i; simp at hm; /-> i : Fin 3;  hm : ∀ (i : Fin 3), ↑(m i) = ↑n * x i  ⊢ (qv n m).ofLp i = (WithLp.toLp 2 x).ofLp i -/ simp [qv,hm,z]
    exact ⟨⟨m,(mLB ..).2 ⟨h,this ▸ a⟩⟩,by simp [this]⟩
lemma rad (f:ℝ → ℝ) : ∫ x:Space,f ‖x‖=4*π*∫ r in Ioi 0,r^2*f r := by
  rw [integral_fun_norm_addHaar]; simp [Measure.real]; rw [ENNReal.toReal_ofReal (by positivity)]; /-> ⊢ 3 * (π * 4 / 3 * ∫ (y : ℝ) in Ioi 0, y ^ 2 * f y) = 4 * π * ∫ (y : ℝ) in Ioi 0, y ^ 2 * f y -/ ring
lemma ballp {R} (h:0<R) (k:ℕ) : ∫ x:Space in ball 0 R,‖x‖^k=4*π*R^(k+3)/(k+3) := by
  rw [← integral_indicator measurableSet_ball]; refine Eq.trans ?_ ((rad ((Iio R).indicator (·^k))).trans ?_)
  --> ⊢ ∫ (x : Space), (ball 0 R).indicator (fun x => ‖x‖ ^ k) x = ∫ (x : Space), (Iio R).indicator (fun x => x ^ k) ‖x‖
  · ic x; /-> x : Space  ⊢ (ball 0 R).indicator (fun x => ‖x‖ ^ k) x = (Iio R).indicator (fun x => x ^ k) ‖x‖ -/ simp [indicator]
  --> ⊢ 4 * π * ∫ (r : ℝ) in Ioi 0, r ^ 2 * (Iio R).indicator (fun x => x ^ k) r = 4 * π * R ^ (k + 3) / (↑k + 3)
  simp only [← indicator_mul_right _ (fun r:ℝ => r^2)]; rw [setIntegral_indicator measurableSet_Iio,Ioi_inter_Iio,← integral_Ioc_eq_integral_Ioo,← intervalIntegral.integral_of_le h.le]; simp [← pow_add]; /-> ⊢ 4 * π * (R ^ (2 + k + 1) / (2 + ↑k + 1)) = 4 * π * R ^ (k + 3) / (↑k + 3) -/ ring
lemma sea : ∃ S:ℕ → Finset Z3,(∀ᶠ n in atTop,(S n).card=n^3/4 ∧ ∀ m∈S n,0< m 0) ∧ ∀ f:Space → ℝ,Continuous f → (∀ x,f (-x)=f x) → Tendsto (fun n:ℕ => (∑ m∈S n,f (qv n m))/n^3) atTop (𝓝 ((∫ x in ball 0 RR,f x)/2)) := by
  have r := RR0
  --> r : 0 < RR
  have c {R} (h:0<R) := riem (f:=fun x => ‖x‖^0) R (by fun_prop) (by simp)
  --> c : ∀ {R : ℝ}, 0 < R → Tendsto (fun n => (∑ m ∈ LB R n, ‖qv n m‖ ^ 0) / ↑n ^ 3) atTop (𝓝 ((∫ (x : Space) in ball 0 R, ‖x‖ ^ 0) / 2))
  have c1 := c r; have c2 := c (mul_pos two_pos r)
  --> c1 : Tendsto (fun n => (∑ m ∈ LB RR n, ‖qv n m‖ ^ 0) / ↑n ^ 3) atTop (𝓝 ((∫ (x : Space) in ball 0 RR, ‖x‖ ^ 0) / 2))
  --> c2 : Tendsto (fun n => (∑ m ∈ LB (2 * RR) n, ‖qv n m‖ ^ 0) / ↑n ^ 3) atTop (𝓝 ((∫ (x : Space) in ball 0 (2 * RR), ‖x‖ ^ 0) / 2))
  rw [ballp (by positivity)] at c1 c2; simp only [pow_zero,Finset.sum_const,nsmul_one,zero_add,mul_pow,RR3] at c1 c2
  --> c1 : Tendsto (fun n => ↑(LB RR n).card / ↑n ^ 3) atTop (𝓝 (4 * π * (3 / (8 * π)) / (↑0 + 3) / 2))
  --> c2 : Tendsto (fun n => ↑(LB (2 * RR) n).card / ↑n ^ 3) atTop (𝓝 (4 * π * (2 ^ 3 * (3 / (8 * π))) / (↑0 + 3) / 2))
  have c1 : Tendsto (fun n:ℕ => ((LB RR n).card:ℝ)/n^3) atTop (𝓝 (1/4)) := by convert c1 using 2; simp; field_simp; /-> ⊢ 8 * 2 = 4 ^ 2 -/ norm_num
  have c3 : Tendsto (fun n:ℕ => ((n^3/4:ℕ):ℝ)/n^3) atTop (𝓝 (1/4)) := by
    convert (tendsto_nat_floor_mul_div_atTop (a:=(1/4:ℝ)) (by norm_num)).comp ((tendsto_pow_atTop three_ne_zero).comp tendsto_natCast_atTop_atTop) using 2 with n
    --> n : ℕ  ⊢ ↑(n ^ 3 / 4) / ↑n ^ 3 = ((fun x => ↑⌊1 / 4 * x⌋₊ / x) ∘ (fun x => x ^ 3) ∘ Nat.cast) n
    simp only [Function.comp,one_div_mul_eq_div]; congr 2; /-> ⊢ n ^ 3 / 4 = ⌊↑n ^ 3 / 4⌋₊ -/ exact_mod_cast (Nat.floor_div_eq_div (K:=ℝ) (n^3) 4).symm
  have sub (n) : LB RR n⊆LB (2*RR) n := fun m => by simp only [mLB]; /-> n : ℕ;  m : Z3  ⊢ 0 < n ∧ qv n m ∈ hb RR → 0 < n ∧ qv n m ∈ hb (2 * RR) -/ exact fun h => ⟨h.1,ball_subset_ball (by linarith) h.2.1,h.2.2⟩
  have : ∀ᶠ n in atTop,∃ S:Finset Z3,S.card=n^3/4 ∧ S⊆LB (2*RR) n ∧ (S⊆LB RR n ∨ LB RR n⊆S) := by
    filter_upwards [c3.eventually_lt c2 (by simp; field_simp; norm_num),eventually_gt_atTop 0] with n h p
    --> n : ℕ;  h : ↑(n ^ 3 / 4) / ↑n ^ 3 < ↑(LB (2 * RR) n).card / ↑n ^ 3;  p : 0 < n
    rw [div_lt_div_iff_of_pos_right (by positivity),Nat.cast_lt] at h
    --> h : n ^ 3 / 4 < (LB (2 * RR) n).card
    rcases le_total (n^3/4) (LB RR n).card with l|l
    --> l : n ^ 3 / 4 ≤ (LB RR n).card
    · obtain ⟨S,a,b⟩ := Finset.exists_subset_card_eq l; /-> S : Finset Z3;  a : S ⊆ LB RR n;  b : S.card = n ^ 3 / 4 -/ exact ⟨S,b,a.trans (sub n),.inl a⟩
    --> l : (LB RR n).card ≤ n ^ 3 / 4
    · obtain ⟨S,a,b,c⟩ := Finset.exists_subsuperset_card_eq (sub n) l h.le; /-> S : Finset Z3;  a : LB RR n ⊆ S;  b : S ⊆ LB (2 * RR) n;  c : S.card = n ^ 3 / 4 -/ exact ⟨S,c,b,.inr a⟩
  obtain ⟨S,H⟩ := this.choice
  --> S : ℕ → Finset Z3
  --> H : ∀ᶠ (x : ℕ) in atTop, (S x).card = x ^ 3 / 4 ∧ S x ⊆ LB (2 * RR) x ∧ (S x ⊆ LB RR x ∨ LB RR x ⊆ S x)
  refine ⟨S,H.mono fun n h => ⟨h.1,fun m k => ?_⟩,fun f cf e => ?_⟩
  --> n : ℕ;  h : (S n).card = n ^ 3 / 4 ∧ S n ⊆ LB (2 * RR) n ∧ (S n ⊆ LB RR n ∨ LB RR n ⊆ S n);  m : Z3
  --> k : m ∈ S n  ⊢ 0 < m 0
  · obtain ⟨a,-,b⟩ := (mLB ..).1 (h.2.1 k); /-> a : 0 < n;  b : qv n m ∈ {x | 0 < x.ofLp 0} -/ simpa [qv,a] using b
  --> f : Space → ℝ;  cf : Continuous f;  e : ∀ (x : Space), f (-x) = f x
  obtain ⟨C,hC⟩ := (isCompact_closedBall 0 (2*RR)).exists_bound_of_continuousOn cf.continuousOn
  --> C : ℝ;  hC : ∀ x ∈ closedBall 0 (2 * RR), ‖f x‖ ≤ C
  have t := (c1.dist c3).mul_const C; rw [dist_self,zero_mul] at t
  --> t : Tendsto (fun x => dist (↑(LB RR x).card / ↑x ^ 3) (↑(x ^ 3 / 4) / ↑x ^ 3) * C) atTop (𝓝 0)
  refine (riem RR cf e).congr_dist (squeeze_zero' (.of_forall fun _ => dist_nonneg) (H.mono fun n h => ?_) t)
  --> n : ℕ;  h : (S n).card = n ^ 3 / 4 ∧ S n ⊆ LB (2 * RR) n ∧ (S n ⊆ LB RR n ∨ LB RR n ⊆ S n)
  --> ⊢ dist ((∑ m ∈ LB RR n, f (qv n m)) / ↑n ^ 3) ((∑ m ∈ S n, f (qv n m)) / ↑n ^ 3) ≤ dist (↑(LB RR n).card / ↑n ^ 3) (↑(n ^ 3 / 4) / ↑n ^ 3) * C
  have k (A B) (a:A⊆B) (b:B⊆LB (2*RR) n) : dist ((∑ m∈B,f (qv n m))/n^3) ((∑ m∈A,f (qv n m))/n^3)≤dist ((B.card:ℝ)/n^3) (A.card/n^3)*C := by
    simp only [dist_eq_norm,← sub_div,norm_div,div_mul_eq_mul_div]; gcongr
    --> ⊢ ‖∑ m ∈ B, f (qv n m) - ∑ m ∈ A, f (qv n m)‖ ≤ ‖↑B.card - ↑A.card‖ * C
    rw [← Finset.sum_sdiff_eq_sub a,← Nat.cast_sub (Finset.card_le_card a)]
    --> ⊢ ‖∑ x ∈ B \ A, f (qv n x)‖ ≤ ‖↑(B.card - A.card)‖ * C
    refine (norm_sum_le_of_le _ fun m k => hC _ (ball_subset_closedBall ((mLB ..).1 (b (Finset.sdiff_subset k))).2.1)).trans ?_
    --> ⊢ ∑ b ∈ B \ A, C ≤ ‖↑(B.card - A.card)‖ * C
    simp [Finset.card_sdiff_of_subset a]
  rw [← h.1]; rcases h.2.2 with l|l
  --> l : S n ⊆ LB RR n  ⊢ … ≤ dist (↑(LB RR n).card / ↑n ^ 3) (↑(S n).card / ↑n ^ 3) * C
  · exact k _ _ l (sub n)
  --> l : LB RR n ⊆ S n  ⊢ … ≤ dist (↑(LB RR n).card / ↑n ^ 3) (↑(S n).card / ↑n ^ 3) * C
  · rw [dist_comm,dist_comm (((LB RR n).card:ℝ)/_)]; /-> ⊢ dist ((∑ m ∈ S n, f (qv n m)) / ↑n ^ 3) … ≤ dist (↑(S n).card / ↑n ^ 3) (↑(LB RR n).card / ↑n ^ 3) * C -/ exact k _ _ l h.2.1
lemma ballc {R} (h:0<R) {z:Space} (z0:z≠0) : ∫ x in ball 0 R,cos (inner ℝ x z)=4*π*(sin (R*‖z‖)-R*‖z‖*cos (R*‖z‖))/‖z‖^3 := by
  obtain ⟨U,hU⟩ : ∃ U:Space ≃ₗᵢ[ℝ] Space,U (‖z‖ • ee 0)=z := ⟨_,Submodule.reflection_sub (by simp [norm_smul])⟩
  have p := norm_pos_iff.2 z0
  --> p : 0 < ‖z‖
  generalize ‖z‖=r at *
  --> r : ℝ;  hU : U (r • ee 0) = z;  p : 0 < r
  --> ⊢ ∫ (x : Space) in ball 0 R, cos (inner ℝ x z) = 4 * π * (sin (R * r) - R * r * cos (R * r)) / r ^ 3
  let F := (ball (0:Space) R).indicator fun x => cos (r*x 0)
  have i : Integrable F := ((Continuous.locallyIntegrable (by fun_prop)).integrableOn_isCompact (isCompact_closedBall 0 R) |>.mono_set ball_subset_closedBall).integrable_indicator measurableSet_ball
  have m := (volume_preserving_piFinSuccAbove (fun _:Fin 3 => ℝ) 0).symm
  --> m : MeasurePreserving (⇑(MeasurableEquiv.piFinSuccAbove (fun x => ℝ) 0).symm) volume volume
  have m' := PiLp.volume_preserving_toLp (Fin 3)
  --> m' : MeasurePreserving (WithLp.toLp 2) volume volume
  trans ∫ x,F x
  --> ⊢ ∫ (x : Space) in ball 0 R, cos (inner ℝ x z) = ∫ (x : Space), F x
  · rw [← integral_indicator measurableSet_ball,← U.measurePreserving.integral_comp U.toHomeomorph.measurableEmbedding,← hU]; ic x
    --> x : Space  ⊢ (ball 0 R).indicator (fun x => cos (inner ℝ x (U (r • ee 0)))) (U x) = F x
    simp [F,indicator,inner_smul_right,EuclideanSpace.inner_single_right]
  --> ⊢ ∫ (x : Space), F x = 4 * π * (sin (R * r) - R * r * cos (R * r)) / r ^ 3
  rw [← m'.integral_comp (MeasurableEquiv.toLp 2 _).measurableEmbedding,← m.integral_comp']
  --> ⊢ ∫ (x : ℝ × (Fin 2 → ℝ)), F (WithLp.toLp 2 ((MeasurableEquiv.piFinSuccAbove (fun x => ℝ) 0).symm x)) ∂volume = …
  refine (integral_prod _ (m.integrable_comp_of_integrable (m'.integrable_comp_of_integrable i))).trans ?_
  --> ⊢ ∫ (x : ℝ) (y : Fin 2 → ℝ), ((F ∘ WithLp.toLp 2) ∘ ⇑…) (x, y) = …
  trans ∫ t,(Icc (-R) R).indicator (fun t => (R^2-t^2)*π*cos (r*t)) t
  --> ⊢ … = ∫ (t : ℝ), (Icc (-R) R).indicator (fun t => (R ^ 2 - t ^ 2) * π * cos (r * t)) t
  · ic t; rw [← (PiLp.volume_preserving_ofLp (Fin 2)).integral_comp (MeasurableEquiv.toLp 2 _).symm.measurableEmbedding]
    --> t : ℝ  ⊢ ∫ (x : WithLp 2 (Fin 2 → ℝ)), … (t, x.ofLp) ∂volume = …
    trans ∫ y,(ball (0:EuclideanSpace ℝ (Fin 2)) √(R^2-t^2)).indicator (fun _ => cos (r*t)) y
    --> ⊢ … = ∫ (y : EuclideanSpace ℝ (Fin 2)), (ball 0 √(R ^ 2 - t ^ 2)).indicator (fun x => cos (r * t)) y
    · ic y; simp only [Function.comp,F,indicator,mem_ball_zero_iff,lt_sqrt (norm_nonneg _),← sq_lt_sq₀ (norm_nonneg _) h.le,EuclideanSpace.norm_sq_eq,Fin.sum_univ_succ (n:=2),lt_sub_iff_add_lt']; /-> y : WithLp 2 (Fin 2 → ℝ)  ⊢ (if ‖… (t, y.ofLp) 0‖ ^ 2 + ∑ i, ‖(MeasurableEquiv.piFinSuccAbove (fun x => ℝ) 0).symm (t, y.ofLp) i.succ‖ ^ 2 < R ^ 2 then cos (r * (MeasurableEquiv.piFinSuccAbove (fun x => ℝ) 0).symm (t, y.ofLp) 0) else 0) = if t ^ 2 + ∑ x, ‖y.ofLp x‖ ^ 2 < R ^ 2 then cos (r * t) else 0 -/ simp [Fin.insertNthEquiv]
    --> ⊢ ∫ (y : EuclideanSpace ℝ (Fin 2)), (ball 0 √(R ^ 2 - t ^ 2)).indicator (fun x => cos (r * t)) y = …
    rw [integral_indicator measurableSet_ball]; simp [Measure.real,pi_pos.le,indicator,sq_sqrt']
    --> ⊢ max (R ^ 2 - t ^ 2) 0 * π * cos (r * t) = if -R ≤ t ∧ t ≤ R then (R ^ 2 - t ^ 2) * π * cos (r * t) else 0
    split_ifs with q
    --> q : -R ≤ t ∧ t ≤ R  ⊢ max (R ^ 2 - t ^ 2) 0 * π * cos (r * t) = (R ^ 2 - t ^ 2) * π * cos (r * t)
    · rw [max_eq_left (by nlinarith)]
    --> q : ¬(-R ≤ t ∧ t ≤ R)  ⊢ max (R ^ 2 - t ^ 2) 0 * π * cos (r * t) = 0
    · rw [max_eq_right (by by_contra! k; exact q ⟨by nlinarith,by nlinarith⟩)]; /-> ⊢ 0 * π * cos (r * t) = 0 -/ simp
  --> ⊢ ∫ (t : ℝ), (Icc (-R) R).indicator (fun t => (R ^ 2 - t ^ 2) * π * cos (r * t)) t = …
  rw [integral_indicator measurableSet_Icc,integral_Icc_eq_integral_Ioc,← intervalIntegral.integral_of_le (by linarith),intervalIntegral.integral_eq_sub_of_hasDerivAt (f:=fun t => π*((R^2+2/r^2-t^2)*sin (r*t)/r-2/r^2*t*cos (r*t))) _ (Continuous.intervalIntegrable (by fun_prop) ..)]
  --> ⊢ π * ((R ^ 2 + 2 / r ^ 2 - R ^ 2) * sin (r * R) / r - 2 / r ^ 2 * R * cos (r * R)) - π * ((R ^ 2 + 2 / r ^ 2 - (-R) ^ 2) * sin (r * -R) / r - 2 / r ^ 2 * -R * cos (r * -R)) = …
  · simp [mul_comm R]; field_simp; /-> ⊢ 2 * (sin (r * R) - r * R * cos (r * R) - (-sin (r * R) + r * R * cos (r * R))) = (sin (r * R) - r * R * cos (r * R)) * 4 -/ ring
  --> ⊢ ∀ x ∈ uIcc (-R) R, HasDerivAt (fun t => π * ((R ^ 2 + 2 / r ^ 2 - t ^ 2) * sin (r * t) / r - 2 / r ^ 2 * t * cos (r * t))) ((R ^ 2 - x ^ 2) * π * cos (r * x)) x
  intro t _; have d := (hasDerivAt_id' t).const_mul r
  --> t : ℝ;  a✝ : t ∈ uIcc (-R) R;  d : HasDerivAt (fun y => r * y) (r * 1) t
  --> ⊢ HasDerivAt … ((R ^ 2 - t ^ 2) * π * cos (r * t)) t
  refine ((((((hasDerivAt_pow 2 t).const_sub _).mul d.sin).div_const r).sub (((hasDerivAt_id' t).const_mul _).mul d.cos)).const_mul π).congr_deriv ?_
  --> ⊢ π * ((-(↑2 * t ^ (2 - 1)) * sin (r * t) + (R ^ 2 + 2 / r ^ 2 - t ^ 2) * (cos (r * t) * (r * 1))) / r - (2 / r ^ 2 * 1 * cos (r * t) + 2 / r ^ 2 * t * (-sin (r * t) * (r * 1)))) = (R ^ 2 - t ^ 2) * π * cos (r * t)
  simp; field_simp; /-> ⊢ -(2 * t * r * sin (t * r)) + (r ^ 2 * R ^ 2 + 2 - t ^ 2 * r ^ 2) * cos (t * r) - 2 * (cos (t * r) + -(t * r * sin (t * r))) = r ^ 2 * cos (t * r) * (R ^ 2 - t ^ 2) -/ ring
def cut (r:ℝ) := (Icc 0.001 1000).indicator (fun r:ℝ => 1/r) r
lemma cut0 (r) : 0≤cut r := indicator_nonneg (fun r h => one_div_nonneg.2 (by linarith [h.1])) _
lemma exI : 0.2499994≤∫ r in Ioi 0,r^2*(cut r*((sin r-r*cos r)/r^3)^2) := by
  have : (fun r => r^2*(cut r*((sin r-r*cos r)/r^3)^2))=(Icc 0.001 1000).indicator fun r => (sin r-r*cos r)^2/r^5 := by
    ext r; simp only [cut,indicator]; split_ifs with h
    --> r : ℝ;  h : r ∈ Icc 1e-3 1000
    --> ⊢ r ^ 2 * (1 / r * ((sin r - r * cos r) / r ^ 3) ^ 2) = (sin r - r * cos r) ^ 2 / r ^ 5
    · have : 0< r := by linarith [h.1]
      field_simp
    --> r : ℝ;  h : r ∉ Icc 1e-3 1000  ⊢ r ^ 2 * (0 * ((sin r - r * cos r) / r ^ 3) ^ 2) = 0
    · simp
  have p (r:ℝ) (h:r∈uIcc 0.001 1000) : 0< r := by rw [uIcc_of_le (by norm_num)] at h; /-> h : r ∈ Icc 1e-3 1000 -/ linarith [h.1]
  rw [this,setIntegral_indicator measurableSet_Icc,inter_eq_right.2 (show Icc (0.001:ℝ) 1000⊆Ioi 0 from fun r h => p r (Icc_subset_uIcc h)),integral_Icc_eq_integral_Ioc,← intervalIntegral.integral_of_le (by norm_num),intervalIntegral.integral_eq_sub_of_hasDerivAt (f:=fun r => -(r^2*sin r^2+(sin r-r*cos r)^2)/r^4/4)]
  --> ⊢ 0.2499994 ≤ -(1000 ^ 2 * sin 1000 ^ 2 + (sin 1000 - 1000 * cos 1000) ^ 2) / 1000 ^ 4 / 4 - -(1e-3 ^ 2 * sin 1e-3 ^ 2 + (sin 1e-3 - 1e-3 * cos 1e-3) ^ 2) / 1e-3 ^ 4 / 4
  · have a := sin_gt_sub_cube (x:=0.001) (by norm_num)
    --> a : 1e-3 - 1e-3 ^ 3 / 6 < sin 1e-3
    have b : 0.0000009999995≤ sin 0.001^2 := by nlinarith
    have c := sin_sq_add_cos_sq 1000
    --> c : sin 1000 ^ 2 + cos 1000 ^ 2 = 1
    generalize sin 0.001=s at *; generalize cos 0.001=t; generalize sin 1000=x at *; generalize cos 1000=y at *
    --> s : ℝ;  a : 1e-3 - 1e-3 ^ 3 / 6 < s;  b : 9999995e-13 ≤ s ^ 2;  t x y : ℝ;  c : x ^ 2 + y ^ 2 = 1
    --> ⊢ 0.2499994 ≤ -(1000 ^ 2 * x ^ 2 + (x - 1000 * y) ^ 2) / 1000 ^ 4 / 4 - -(1e-3 ^ 2 * s ^ 2 + (s - 1e-3 * t) ^ 2) / 1e-3 ^ 4 / 4
    norm_num at b ⊢; /-> b : 1999999 / 2000000000000 ≤ s ^ 2  ⊢ 1249997 / 5000000 ≤ (-(x - 1000 * y) ^ 2 + -(1000000 * x ^ 2)) / 1000000000000 / 4 - (-(s - 1 / 1000 * t) ^ 2 + -(1 / 1000000 * s ^ 2)) / (1 / 1000000000000) / 4 -/ nlinarith [sq_nonneg (s-1/1000*t),sq_nonneg (x+y),sq_nonneg y]
  --> ⊢ ∀ x ∈ uIcc 1e-3 1000, HasDerivAt (fun r => -(r ^ 2 * sin r ^ 2 + (sin r - r * cos r) ^ 2) / r ^ 4 / 4) ((sin x - x * cos x) ^ 2 / x ^ 5) x
  · intro r h; have := p r h; have s := hasDerivAt_sin r
    --> r : ℝ;  h : r ∈ uIcc 1e-3 1000;  this : 0 < r;  s : HasDerivAt sin (cos r) r
    --> ⊢ HasDerivAt … ((sin r - r * cos r) ^ 2 / r ^ 5) r
    refine (((((hasDerivAt_pow 2 r).mul (s.pow 2)).add ((s.sub ((hasDerivAt_id' r).mul (hasDerivAt_cos r))).pow 2)).neg.div (hasDerivAt_pow 4 r) (by positivity)).div_const 4).congr_deriv ?_
    --> ⊢ (-(↑2 * r ^ (2 - 1) * (sin ^ 2) r + r ^ 2 * (↑2 * sin r ^ (2 - 1) * cos r) + ↑2 * (sin - (fun x => x) * cos) r ^ (2 - 1) * (cos r - (1 * cos r + r * -sin r))) * r ^ 4 - (-((fun x => x ^ 2) * sin ^ 2 + (sin - (fun x => x) * cos) ^ 2)) r * (↑4 * r ^ (4 - 1))) / (r ^ 4) ^ 2 / 4 = (sin r - r * cos r) ^ 2 / r ^ 5
    simp; field_simp; /-> ⊢ 2 * sin r * r ^ 2 * (-(sin r - r * cos r) + (-(r * cos r) + -sin r)) - (-(sin r - r * cos r) ^ 2 + -(sin r ^ 2 * r ^ 2)) * 4 = (sin r - r * cos r) ^ 2 * 4 -/ ring
  --> ⊢ IntervalIntegrable (fun x => (sin x - x * cos x) ^ 2 / x ^ 5) volume 1e-3 1000
  · exact (ContinuousOn.div (by fun_prop) (by fun_prop) fun r h => (pow_pos (p r h) 5).ne').intervalIntegrable

def th (δ x:ℝ) := smoothTransition (x/δ)
def w1 (L δ x:ℝ) := sin (π/2*(th δ x-th δ (x-L)))
def w3 (L δ:ℝ) (x:Space) := ∏ k,w1 L δ (x k)
variable {L δ:ℝ} (d:0<δ) (l:δ≤L)
@[fun_prop] lemma thc : Continuous (th δ) := by unfold th; /-> ⊢ Continuous fun x => (x / δ).smoothTransition -/ fun_prop
lemma w1b (L δ x) : |w1 L δ x|≤1 := abs_sin_le_one _
lemma w3b (L δ x) : |w3 L δ x|≤1 := by rw [w3,Finset.abs_prod]; /-> ⊢ ∏ x_1, |w1 L δ (x.ofLp x_1)| ≤ 1 -/ exact Finset.prod_le_one (by simp) fun _ _ => w1b ..
lemma w3l : ∃ C:ℝ,∀ L δ x k,0<δ → |fderiv ℝ (w3 L δ) x (ee k)|≤C/δ := by
  obtain ⟨K,h⟩ := (smoothTransition.contDiff (n:=1)).locallyLipschitz.locallyLipschitzOn.exists_lipschitzOnWith_of_compact (isCompact_Icc (a:=(0:ℝ)) (b:=1))
  --> K : NNReal;  h : LipschitzOnWith K smoothTransition (Icc 0 1)
  refine ⟨3*π*K,fun L δ x k d => ?_⟩
  --> L δ : ℝ;  x : Space;  k : Fin 3;  d : 0 < δ  ⊢ |(fderiv ℝ (w3 L δ) x) (ee k)| ≤ 3 * π * ↑K / δ
  have a (x y) : |th δ x-th δ y|≤K*(|x-y|/δ) := by
    have := h.dist_le_mul _ (projIcc 0 1 zero_le_one (x/δ)).2 _ (projIcc 0 1 zero_le_one (y/δ)).2
    --> this : dist (↑(projIcc 0 1 ⋯ (x / δ))).smoothTransition (↑(projIcc 0 1 ⋯ (y / δ))).smoothTransition ≤ ↑K * dist ↑(projIcc 0 1 ⋯ (x / δ)) ↑(projIcc 0 1 ⋯ (y / δ))
    simp only [smoothTransition.projIcc,Real.dist_eq] at this
    --> this : |(x / δ).smoothTransition - (y / δ).smoothTransition| ≤ ↑K * |↑(projIcc 0 1 ⋯ (x / δ)) - ↑(projIcc 0 1 ⋯ (y / δ))|
    grw [th,th,this,abs_projIcc_sub_projIcc,← sub_div,abs_div,abs_of_pos d]
  have b (y:Space) (k) : |w1 L δ (y k)-w1 L δ (x k)|≤π*K*‖y-x‖/δ := by
    have : |y k-x k|≤‖y-x‖ := PiLp.norm_apply_le (y-x) k
    grw [w1,w1,abs_sin_sub_sin_le,← mul_sub,abs_mul,abs_of_pos pi_div_two_pos,sub_sub_sub_comm,abs_sub,a,a,sub_sub_sub_cancel_right,this]; apply le_of_eq; /-> ⊢ π / 2 * (↑K * (‖y - x‖ / δ) + ↑K * (‖y - x‖ / δ)) = π * ↑K * ‖y - x‖ / δ -/ ring
  refine ((fderiv ℝ (w3 L δ) x).unit_le_opNorm (ee k) (by simp)).trans (norm_fderiv_le_of_lip' ℝ (by positivity) (.of_forall fun y => ?_))
  --> y : Space  ⊢ ‖w3 L δ y - w3 L δ x‖ ≤ 3 * π * ↑K / δ * ‖y - x‖
  have e (a b c d e f:ℝ) : a*b*c-d*e*f=(a-d)*b*c+(b-e)*d*c+(c-f)*d*e := by ring
  simp only [w3,Fin.prod_univ_three,norm_eq_abs]; rw [e]; grw [abs_add_three]; simp only [abs_mul]
  --> ⊢ |w1 L δ (y.ofLp 0) - w1 L δ (x.ofLp 0)| * |w1 L δ (y.ofLp 1)| * |w1 L δ (y.ofLp 2)| + |w1 L δ (y.ofLp 1) - w1 L δ (x.ofLp 1)| * |w1 L δ (x.ofLp 0)| * |w1 L δ (y.ofLp 2)| + |w1 L δ (y.ofLp 2) - w1 L δ (x.ofLp 2)| * |w1 L δ (x.ofLp 0)| * |w1 L δ (x.ofLp 1)| ≤ 3 * π * ↑K / δ * ‖y - x‖
  grw [b,b,b]; repeat grw [w1b]
  --> ⊢ π * ↑K * ‖y - x‖ / δ * 1 * 1 + π * ↑K * ‖y - x‖ / δ * 1 * 1 + π * ↑K * ‖y - x‖ / δ * 1 * 1 ≤ 3 * π * ↑K / δ * ‖y - x‖
  apply le_of_eq; /-> ⊢ … = 3 * π * ↑K / δ * ‖y - x‖ -/ ring
lemma w30 (d:0<δ) (l:δ≤L) (x) : 0≤w3 L δ x := Finset.prod_nonneg fun k _ => by
  --> ⊢ 0 ≤ w1 L δ (x.ofLp k)
  have a : th δ (x k-L)≤th δ (x k) := smoothTransition.monotone (by gcongr; /-> ⊢ x.ofLp k - L ≤ x.ofLp k -/ linarith)
  have b : th δ (x k)≤1 := smoothTransition.le_one _
  have c : 0≤th δ (x k-L) := smoothTransition.nonneg _
  apply sin_nonneg_of_nonneg_of_le_pi <;> nlinarith [pi_pos]
include d
lemma th0 {x} (h:x≤0) : th δ x=0 := smoothTransition.zero_of_nonpos (div_nonpos_of_nonpos_of_nonneg h d.le)
lemma th1 {x} (h:δ≤x) : th δ x=1 := smoothTransition.one_of_one_le ((one_le_div d).2 h)
lemma w1o {x} (h:x∈Icc δ L) : w1 L δ x=1 := by simp [w1,th1 d h.1,th0 d (sub_nonpos.2 h.2)]
lemma w3o {x} (h:x∈box δ L) : w3 L δ x=1 := Finset.prod_eq_one fun k _ => w1o d ((mbox ..).1 h k)
include l
lemma w1z {x} (h:x∉Icc 0 (L+δ)) : w1 L δ x=0 := by
  rw [mem_Icc,not_and_or] at h; rcases h with h|h
  --> h : ¬0 ≤ x
  · rw [w1,th0 d (by linarith),th0 d (by linarith)]; /-> ⊢ sin (π / 2 * (0 - 0)) = 0 -/ simp
  --> h : ¬x ≤ L + δ
  · rw [w1,th1 d (by linarith),th1 d (by linarith)]; /-> ⊢ sin (π / 2 * (1 - 1)) = 0 -/ simp
lemma w3z {x} (h:x∉box 0 (L+δ)) : w3 L δ x=0 := by
  rw [mbox,not_forall] at h; obtain ⟨k,h⟩ := h; /-> k : Fin 3;  h : ¬(0 ≤ x.ofLp k ∧ x.ofLp k ≤ L + δ) -/ exact Finset.prod_eq_zero (Finset.mem_univ k) (w1z d l h)
lemma w3s : Sm (w3 L δ) := ⟨contDiff_prod fun k _ => by unfold w1 th; fun_prop,.intro (cbox _ _) fun _ => w3z d l⟩
lemma w1p {g:ℝ → ℂ} (c:Continuous g) (p:∀ x,g (x+L)=g x) : ∫ x,(w1 L δ x^2:ℝ)*g x=∫ x in 0..L,g x := by
  let P (x) : ℂ := (sin (π/2*th δ x)^2:ℝ)*g x
  have cP : Continuous P := by fun_prop
  rw [← setIntegral_eq_integral_of_forall_compl_eq_zero (s:=Icc 0 (L+δ)) fun x h => by simp [w1z d l h],integral_Icc_eq_integral_Ioc,← intervalIntegral.integral_of_le (by linarith)]
  --> ⊢ ∫ (x : ℝ) in 0..L + δ, ↑(w1 L δ x ^ 2) * g x = ∫ (x : ℝ) in 0..L, g x
  have e (x) : (w1 L δ x^2:ℝ)*g x=P x-P (x-L) := by
    simp only [P,← p (x-L),sub_add_cancel,← sub_mul,← Complex.ofReal_sub,w1]; congr 2
    --> ⊢ sin (π / 2 * (th δ x - th δ (x - L))) ^ 2 = sin (π / 2 * th δ x) ^ 2 - sin (π / 2 * th δ (x - L)) ^ 2
    rcases le_total x L with h|h
    --> h : x ≤ L
    · simp [th0 d (sub_nonpos.2 h)]
    --> h : L ≤ x
    · simp [th1 d (l.trans h),mul_sub,sin_pi_div_two_sub,cos_sq']
  simp only [e]; rw [intervalIntegral.integral_sub (cP.intervalIntegrable ..) (Continuous.intervalIntegrable (by fun_prop) ..),intervalIntegral.integral_comp_sub_right,intervalIntegral.integral_interval_sub_interval_comm' (cP.intervalIntegrable ..) (cP.intervalIntegrable ..) (cP.intervalIntegrable ..)]
  --> ⊢ (∫ (x : ℝ) in L + δ - L..L + δ, P x) - ∫ (x : ℝ) in 0 - L..0, P x = ∫ (x : ℝ) in 0..L, g x
  rw [intervalIntegral.integral_congr (f:=P) (g:=g),intervalIntegral.integral_congr (f:=P) (g:=0)]
  --> ⊢ (∫ (x : ℝ) in L + δ - L..L + δ, g x) - ∫ (x : ℝ) in 0 - L..0, 0 x = ∫ (x : ℝ) in 0..L, g x
  · simpa [add_comm] using Function.Periodic.intervalIntegral_add_eq p δ 0
  --> ⊢ EqOn P 0 (uIcc (0 - L) 0)
  all_goals intro x h; rw [uIcc_of_le (by linarith)] at h
  --> x : ℝ;  h : x ∈ Icc (0 - L) 0  ⊢ P x = 0 x
  · simp [P,th0 d h.2]
  --> x : ℝ;  h : x ∈ Icc (L + δ - L) (L + δ)  ⊢ P x = g x
  · simp [P,th1 d (x:=x) (by linarith [h.1])]
def kv (L:ℝ) (m:Z3) : Space := WithLp.toLp 2 fun k => m k/L
lemma w3e (m:Z3) : ∫ x,(w3 L δ x^2:ℝ)*Complex.exp ((2*π*inner ℝ (kv L m) x:ℝ)*Complex.I)=((if m=0 then L^3 else 0:ℝ):ℂ) := by
  have z : (L:ℂ)≠0 := by exact_mod_cast (d.trans_le l).ne'
  have a (m:ℤ) : ∫ x:ℝ,(w1 L δ x^2:ℝ)*Complex.exp (m*(2*π*Complex.I)/L*x)=if m=0 then (L:ℂ) else 0 := by
    rw [w1p d l (by fun_prop) (by simp [mul_add,z,Complex.exp_add])]; split_ifs with h
    --> h : m = 0  ⊢ ∫ (x : ℝ) in 0..L, Complex.exp (↑m * (2 * ↑π * Complex.I) / ↑L * ↑x) = ↑L
    · simp [h]
    --> h : ¬m = 0  ⊢ ∫ (x : ℝ) in 0..L, Complex.exp (↑m * (2 * ↑π * Complex.I) / ↑L * ↑x) = 0
    · rw [integral_exp_mul_complex (by simp [h,z])]; /-> ⊢ (Complex.exp (↑m * (2 * ↑π * Complex.I) / ↑L * ↑L) - Complex.exp (↑m * (2 * ↑π * Complex.I) / ↑L * ↑0)) / (↑m * (2 * ↑π * Complex.I) / ↑L) = 0 -/ simp [z]
  rw [← (PiLp.volume_preserving_toLp (Fin 3)).integral_comp (MeasurableEquiv.toLp 2 _).measurableEmbedding]
  --> ⊢ ∫ (x : Fin 3 → ℝ), ↑(w3 L δ (WithLp.toLp 2 x) ^ 2) * Complex.exp (↑(2 * π * inner ℝ (kv L m) (WithLp.toLp 2 x)) * Complex.I) ∂volume = ↑(if m = 0 then L ^ 3 else 0)
  refine Eq.trans ?_ ((integral_fintype_prod_volume_eq_prod fun k (x:ℝ) => (w1 L δ x^2:ℝ)*Complex.exp (m k*(2*π*Complex.I)/L*x)).trans ?_)
  --> ⊢ … = ∫ (x : Fin 3 → ℝ), ∏ i, ↑(w1 L δ (x i) ^ 2) * Complex.exp (↑(m i) * (2 * ↑π * Complex.I) / ↑L * ↑(x i))
  · ic x; rw [Finset.prod_mul_distrib,← Complex.exp_sum]; congr 1
    --> x : Fin 3 → ℝ  ⊢ ↑(w3 L δ (WithLp.toLp 2 x) ^ 2) = ∏ x_1, ↑(w1 L δ (x x_1) ^ 2)
    · simp [w3,Finset.prod_pow]
    --> x : Fin 3 → ℝ  ⊢ … = Complex.exp (∑ x_1, ↑(m x_1) * (2 * ↑π * Complex.I) / ↑L * ↑(x x_1))
    · simp [kv,PiLp.inner_apply,Fin.sum_univ_three]; /-> ⊢ Complex.exp (2 * ↑π * (↑(x 0) * (↑(m 0) / ↑L) + ↑(x 1) * (↑(m 1) / ↑L) + ↑(x 2) * (↑(m 2) / ↑L)) * Complex.I) = Complex.exp (↑(m 0) * (2 * ↑π * Complex.I) / ↑L * ↑(x 0) + ↑(m 1) * (2 * ↑π * Complex.I) / ↑L * ↑(x 1) + ↑(m 2) * (2 * ↑π * Complex.I) / ↑L * ↑(x 2)) -/ ring_nf
  --> ⊢ ∏ i, ∫ (x : ℝ), ↑(w1 L δ x ^ 2) * Complex.exp (↑(m i) * (2 * ↑π * Complex.I) / ↑L * ↑x) = ↑(if m = 0 then L ^ 3 else 0)
  · simp only [a,Finset.prod_ite_zero]; simp [funext_iff]; /-> ⊢ (if ∀ (i : Fin 3), m i = 0 then ↑L ^ 3 else 0) = ↑(if ∀ (x : Fin 3), m x = 0 then L ^ 3 else 0) -/ split_ifs <;> simp
lemma w3orth (a b:Z3) : ∫ x,w3 L δ x^2*(cas (kv L a) x*cas (kv L b) x)=if a=b then L^3 else 0 := by
  have i (m) : Integrable fun x => (w3 L δ x^2:ℝ)*Complex.exp ((2*π*inner ℝ (kv L m) x:ℝ)*Complex.I) :=
    (w3s d l).n.sq.int.ofReal.mul_bdd (Continuous.aestronglyMeasurable (by fun_prop)) (.of_forall fun x => (Complex.norm_exp_ofReal_mul_I _).le)
  have := integral_add (i (a-b)).re (i (a+b)).im
  rw [integral_re (i _),integral_im (i _),w3e d l,w3e d l] at this
  --> this : ∫ (a_1 : Space), RCLike.re (↑(w3 L δ a_1 ^ 2) * Complex.exp (↑(2 * π * inner ℝ (kv L (a - b)) a_1) * Complex.I)) + RCLike.im (↑(w3 L δ a_1 ^ 2) * Complex.exp (↑(2 * π * inner ℝ (kv L (a + b)) a_1) * Complex.I)) = RCLike.re ↑(if a - b = 0 then L ^ 3 else 0) + RCLike.im ↑(if a + b = 0 then L ^ 3 else 0)
  refine Eq.trans ?_ (this.trans (by simp [sub_eq_zero])); ic x
  --> x : Space
  --> ⊢ … = RCLike.re (↑(w3 L δ x ^ 2) * Complex.exp (↑(2 * π * inner ℝ (kv L (a - b)) x) * Complex.I)) + RCLike.im (↑(w3 L δ x ^ 2) * Complex.exp (↑(2 * π * inner ℝ (kv L (a + b)) x) * Complex.I))
  simp only [RCLike.re_to_complex,RCLike.im_to_complex,Complex.re_ofReal_mul,Complex.im_ofReal_mul,Complex.exp_ofReal_mul_I_re,Complex.exp_ofReal_mul_I_im]
  --> ⊢ … = w3 L δ x ^ 2 * cos (2 * π * inner ℝ (kv L (a - b)) x) + w3 L δ x ^ 2 * sin (2 * π * inner ℝ (kv L (a + b)) x)
  rw [show kv L (a-b)=kv L a-kv L b by ext; simp [kv,sub_div],show kv L (a+b)=kv L a+kv L b by ext; /-> i✝ : Fin 3  ⊢ (kv L (a + b)).ofLp i✝ = (kv L a + kv L b).ofLp i✝ -/ simp [kv,add_div]]
  --> ⊢ … = w3 L δ x ^ 2 * cos (2 * π * inner ℝ (kv L a - kv L b) x) + w3 L δ x ^ 2 * sin (2 * π * inner ℝ (kv L a + kv L b) x)
  simp only [cas,inner_add_left,inner_sub_left,mul_add,mul_sub,sin_add,cos_sub]; ring
lemma w3I : ∫ x,w3 L δ x^2=L^3 := by simpa [show kv L 0=0 by ext; simp [kv],cas] using w3orth d l 0 0
lemma shell {f:Space → ℝ} {C:ℝ} (f0:∀ x,0≤f x) (b:∀ x,f x≤C) (z:∀ x,(w3 L δ x=1 ∨ w3 L δ x=0) → ib 0 L x=w3 L δ x → f x=0) : ∫ x,f x≤C*(8*L^2*δ) := by
  have C0 := (f0 0).trans (b 0)
  --> C0 : 0 ≤ C
  refine (integral_mono_of_nonneg (.of_forall f0) (((nib 0 (L+δ)).sub (nib δ L)).smul C).int (.of_forall fun x => ?_)).trans ?_
  --> x : Space  ⊢ f x ≤ (fun x => C * (ib 0 (L + δ) x - ib δ L x)) x
  · have p : x∈box δ L → x∈box 0 L := by simp only [mbox]; /-> ⊢ (∀ (k : Fin 3), δ ≤ x.ofLp k ∧ x.ofLp k ≤ L) → ∀ (k : Fin 3), 0 ≤ x.ofLp k ∧ x.ofLp k ≤ L -/ exact fun h k => ⟨d.le.trans (h k).1,(h k).2⟩
    have q : x∈box 0 L → x∈box 0 (L+δ) := by simp only [mbox]; /-> ⊢ (∀ (k : Fin 3), 0 ≤ x.ofLp k ∧ x.ofLp k ≤ L) → ∀ (k : Fin 3), 0 ≤ x.ofLp k ∧ x.ofLp k ≤ L + δ -/ exact fun h k => ⟨(h k).1,by linarith [h k]⟩
    by_cases a:x∈box δ L
    --> a : x ∈ box δ L
    · rw [z] <;> simp [ib,a,p a,q (p a),w3o d a]
    --> a : x ∉ box δ L
    by_cases c:x∈box 0 (L+δ)
    --> c : x ∈ box 0 (L + δ)
    · simp [ib,a,c,b]
    --> c : x ∉ box 0 (L + δ)
    · rw [z] <;> simp [ib,a,c,mt q c,w3z d l c]
  --> ⊢ ∫ (a : Space), C * (ib 0 (L + δ) a - ib δ L a) ≤ C * (8 * L ^ 2 * δ)
  rw [integral_const_mul,integral_sub (nib ..).int (nib ..).int,ibI l,ibI (by linarith)]; gcongr
  --> ⊢ (L + δ - 0) ^ 3 - (L - δ) ^ 3 ≤ 8 * L ^ 2 * δ
  have : δ^2≤L^2 := by gcongr
  nlinarith
end
noncomputable section
open MeasureTheory Real Filter Topology Finset
lemma trial {L δ:ℝ} (d:0<δ) (l:δ≤L) (S:Finset Z3) (p:∀ m∈S,0< m 0) (N:ℕ) (c:N=4*S.card) (v:(N:ℝ)=rho*L^3) {b g u:Space → ℝ} (nb:Nice b) (hg:g=fun x => rho*w3 L δ x^2) (nu:Nice u) (hu:∀ z,u z≤1/‖z‖) :
    ∃ ψ,IsState N (N/2) ψ ∧ energy (VV b) ψ≤rho/2*(∫ y,∑ k,fderiv ℝ (w3 L δ) y (ee k)^2)+8*π^2*∑ m∈S,‖kv L m‖^2+DD (fun x => g x-b x) (fun x => g x-b x)/2-∫ z,u z*(2*((∑ m∈S,cos (2*π*inner ℝ (kv L m) z))/N))^2*ac g z := by
  have L0 := d.trans_le l; have r0 := rho0; have w := w3s d l
  --> L0 : 0 < L;  r0 : 0 < rho;  w : Sm (w3 L δ)
  obtain ⟨a,ha⟩ : ∃ a:ℝ,a^2=1/L^3 := ⟨_,sq_sqrt (by positivity)⟩
  have cS : (S.card:ℝ)=rho*L^3/4 := by rw [← v,c]; /-> ⊢ ↑(#S) = ↑(4 * #S) / 4 -/ simp
  let M (i:S×Bool) : Z3 := if i.2 then i.1 else -i.1
  have Mi : Function.Injective M := by
    rintro ⟨⟨x,hx⟩,i⟩ ⟨⟨y,hy⟩,j⟩ e; have := p x hx; have := p y hy; have k := congrFun e 0
    --> i : Bool;  x : Z3;  hx : x ∈ S;  j : Bool;  y : Z3;  hy : y ∈ S;  e : M (⟨x, hx⟩, i) = M (⟨y, hy⟩, j)
    --> this✝ : 0 < x 0;  this : 0 < y 0;  k : M (⟨x, hx⟩, i) 0 = M (⟨y, hy⟩, j) 0
    --> ⊢ (⟨x, hx⟩, i) = (⟨y, hy⟩, j)
    cases i <;> cases j <;> simp [M] at e k ⊢ <;> first | assumption | omega
  have sM (F:Space → ℝ) : ∑ i,F (kv L (M i))=∑ m∈S,(F (kv L m)+F (-kv L m)) := by
    rw [Fintype.sum_prod_type,← sum_coe_sort S]; sc m; simp [M]; congr 1; ext; /-> m : ↥S;  x✝ : m ∈ univ;  i✝ : Fin 3  ⊢ (kv L (-↑m)).ofLp i✝ = (-kv L ↑m).ofLp i✝ -/ simp [kv,neg_div]
  let φ (k x:Space) := w3 L δ x*(a*cas k x)
  have sm (k) : Sm (φ k) := ⟨w.1.mul (contDiff_const.mul (cass k)),w.2.mul_right⟩
  have K (x y) : ∑ i,φ (kv L (M i)) x*φ (kv L (M i)) y=2*a^2*w3 L δ x*w3 L δ y*∑ m∈S,cos (2*π*inner ℝ (kv L m) (x-y)) := by
    rw [sM fun k => φ k x*φ k y,mul_sum]; sc m; simp [φ,cas,inner_sub_right,mul_sub,cos_sub]; /-> m : Z3;  x✝ : m ∈ S  ⊢ (long) -/ ring
  obtain ⟨ψ,st,E⟩ := hf (φ:=fun i => φ (kv L (M i))) (g:=g) (fun i j => by
    --> i j : ↥S × Bool  ⊢ ∫ (y : Space), φ (kv L (M i)) y * φ (kv L (M j)) y = if i = j then 1 else 0
    trans a^2*∫ x,w3 L δ x^2*(cas (kv L (M i)) x*cas (kv L (M j)) x)
    --> ⊢ … = a ^ 2 * ∫ (x : Space), w3 L δ x ^ 2 * (cas (kv L (M i)) x * cas (kv L (M j)) x)
    · rw [← integral_const_mul]; ic x; simp only [φ]; /-> x : Space  ⊢ w3 L δ x * (a * cas (kv L (M i)) x) * (w3 L δ x * (a * cas (kv L (M j)) x)) = a ^ 2 * (w3 L δ x ^ 2 * …) -/ ring
    --> ⊢ a ^ 2 * ∫ (x : Space), w3 L δ x ^ 2 * (cas (kv L (M i)) x * cas (kv L (M j)) x) = if i = j then 1 else 0
    simp [w3orth d l,Mi.eq_iff,ha,L0.ne']) (fun _ => sm _) nb N (Nat.cast_pos.1 (show (0:ℝ)<N by rw [v]; positivity)) (by simp; omega) (fun x => by simp only [sq,K]; simp [hg,← sq,ha,cS]; field_simp; /-> x : Space  ⊢ w3 L δ x ^ 2 * 4 = w3 L δ x ^ 2 * 2 ^ 2 -/ ring)
  --> ψ : (Fin N → Space) → ℝ;  st : IsState N (N / 2) ψ
  --> E : energy (VV b) ψ = (∫ (y : Space), ∑ k, ∑ a, (fderiv ℝ (φ (kv L (M a))) y) (ee k) ^ 2) + (DD (fun x => g x - b x) fun x => g x - b x) / 2 - ∫ (p : Space × Space), (∑ a, φ (kv L (M a)) p.1 * φ (kv L (M a)) p.2) ^ 2 / ‖p.1 - p.2‖
  refine ⟨ψ,st,?_⟩; rw [E]; refine sub_le_sub (le_of_eq ?_) ?_
  --> ⊢ (∫ (y : Space), ∑ k, ∑ a, (fderiv ℝ (φ (kv L (M a))) y) (ee k) ^ 2) + … = (rho / 2 * ∫ (y : Space), ∑ k, (fderiv ℝ (w3 L δ) y) (ee k) ^ 2) + 8 * π ^ 2 * ∑ m ∈ S, ‖kv L m‖ ^ 2 + (DD (fun x => g x - b x) fun x => g x - b x) / 2
  · congr 1
    --> ⊢ ∫ (y : Space), … = …
    have D (k y v) : fderiv ℝ (φ k) y v=a*(fderiv ℝ (w3 L δ) y v*cas k y+w3 L δ y*(2*π*inner ℝ k v*cas (-k) y)) := by
      have : HasFDerivAt (φ k) _ y := (w.df y).hasFDerivAt.mul (((cass k).differentiable (by simp) y).hasFDerivAt.const_mul a)
      --> this : HasFDerivAt (φ k) (w3 L δ y • a • fderiv ℝ (cas k) y + (a * cas k y) • fderiv ℝ (w3 L δ) y) y
      simp [this.fderiv,casd]; /-> ⊢ w3 L δ y * (a * (2 * π * inner ℝ k v * cas (-k) y)) + a * cas k y * (fderiv ℝ (w3 L δ) y) v = … -/ ring
    have e (y) : ∑ k,∑ i,fderiv ℝ (φ (kv L (M i))) y (ee k)^2=∑ m∈S,(2*a^2*∑ k,fderiv ℝ (w3 L δ) y (ee k)^2+8*π^2*a^2*‖kv L m‖^2*w3 L δ y^2) := by
      rw [sum_comm,sM fun q => ∑ k,fderiv ℝ (φ q) y (ee k)^2]; sc m
      --> m : Z3;  x✝ : m ∈ S
      --> ⊢ ∑ k, (fderiv ℝ (φ (kv L m)) y) (ee k) ^ 2 + ∑ k, (fderiv ℝ (φ (-kv L m)) y) (ee k) ^ 2 = … + …
      simp only [D,EuclideanSpace.norm_sq_eq,Fin.sum_univ_three]; simp [cas,EuclideanSpace.inner_single_right]
      ring_nf; simp only [sin_sq]; ring
    have n := (Nice.sum (s:=univ) fun k => (w.d (ee k)).n.sq).smul (2*a^2)
    --> n : Nice fun x => 2 * a ^ 2 * ∑ i, (fderiv ℝ (w3 L δ) x) (ee i) ^ 2
    simp only [e]; rw [isum fun m => n.add (w.n.sq.smul _)]; simp only [integral_add n.int (w.n.sq.smul _).int,integral_const_mul,w3I d l]
    --> ⊢ ∑ x ∈ S, ((2 * a ^ 2 * ∫ (a : Space), ∑ i, (fderiv ℝ (w3 L δ) a) (ee i) ^ 2) + 8 * π ^ 2 * a ^ 2 * ‖kv L x‖ ^ 2 * L ^ 3) = …
    simp [sum_add_distrib,← sum_mul,← mul_sum,cS,ha]; field_simp; /-> ⊢ 2 * ((rho * 2 * ∫ (a : Space), ∑ x, (fderiv ℝ (w3 L δ) a) (ee x) ^ 2) + 4 * 8 * π ^ 2 * ∑ x ∈ S, ‖kv L x‖ ^ 2) = 4 * ((rho * ∫ (a : Space), ∑ x, (fderiv ℝ (w3 L δ) a) (ee x) ^ 2) + 2 * 8 * π ^ 2 * ∑ x ∈ S, ‖kv L x‖ ^ 2) -/ ring
  --> ⊢ … ≤ ∫ (p : Space × Space), (∑ a, φ (kv L (M a)) p.1 * φ (kv L (M a)) p.2) ^ 2 / ‖p.1 - p.2‖
  have n := (Nice.sum (s:=univ) fun i => (sm (kv L (M i))).n.prod (sm (kv L (M i))).n).sq
  --> n : Nice fun x => (∑ i, φ (kv L (M i)) x.1 * φ (kv L (M i)) x.2) ^ 2
  have n' := n.mul (nu.bd.comp fun p:Space×Space => p.1-p.2)
  --> n' : Nice fun x => (∑ i, φ (kv L (M i)) x.1 * φ (kv L (M i)) x.2) ^ 2 * u (x.1 - x.2)
  refine le_of_eq_of_le ?_ (integral_mono n'.int (singi n (fun x => x) measurable_id) fun p => by dsimp only; /-> p : Space × Space  ⊢ (∑ i, φ (kv L (M i)) p.1 * φ (kv L (M i)) p.2) ^ 2 * u (p.1 - p.2) ≤ … -/ grw [hu,mul_one_div])
  --> ⊢ … = ∫ (x : Space × Space), (∑ i, φ (kv L (M i)) x.1 * φ (kv L (M i)) x.2) ^ 2 * u (x.1 - x.2)
  rw [Measure.volume_eq_prod,integral_prod _ n'.int]; symm
  --> ⊢ ∫ (x : Space) (y : Space), (∑ i, φ (kv L (M i)) (x, y).1 * φ (kv L (M i)) (x, y).2) ^ 2 * u ((x, y).1 - (x, y).2) = …
  refine Eq.trans ?_ ((Nice.swap (f:=fun x z => (∑ i,φ (kv L (M i)) x*φ (kv L (M i)) (x-z))^2*u (x-(x-z))) (n'.comp fun p:Space×Space => (p.1,p.1-p.2))).trans ?_)
  --> ⊢ … = ∫ (x : Space) (y : Space), (∑ i, φ (kv L (M i)) x * φ (kv L (M i)) (x - y)) ^ 2 * u (x - (x - y))
  · ic x; /-> x : Space  ⊢ ∫ (y : Space), (∑ i, φ (kv L (M i)) x * φ (kv L (M i)) y) ^ 2 * u (x - y) = ∫ (y : Space), … -/ exact (integral_sub_left_eq_self _ _ x).symm
  --> ⊢ ∫ (y : Space) (x : Space), (∑ i, φ (kv L (M i)) x * φ (kv L (M i)) (x - y)) ^ 2 * u (x - (x - y)) = …
  ic z; rw [ac,← integral_const_mul]; ic x; simp only [K,sub_sub_cancel,hg,v,ha]; /-> z x : Space  ⊢ (2 * (1 / L ^ 3) * w3 L δ x * w3 L δ (x - z) * ∑ x ∈ S, cos (2 * π * inner ℝ (kv L x) z)) ^ 2 * u z = u z * (2 * ((∑ x ∈ S, cos (2 * π * inner ℝ (kv L x) z)) / (rho * L ^ 3))) ^ 2 * (rho * w3 L δ (x - z) ^ 2 * (rho * w3 L δ x ^ 2)) -/ field_simp
def wn' (n:ℕ) := w3 (6.448*n) (√n)⁻¹
def den (n:ℕ) (x) := if n=0 then 0 else rho*wn' n x^2
lemma dls {n:ℕ} (h:0<n) : 0<(√n)⁻¹ ∧ (√n)⁻¹≤6.448*n ∧ (√n)⁻¹≤1 := by
  have a : (1:ℝ)≤n := by exact_mod_cast h
  have := inv_le_one_of_one_le₀ (one_le_sqrt.2 a)
  --> this : (√↑n)⁻¹ ≤ 1
  exact ⟨by positivity,by linarith,this⟩
lemma dene {n} (h:0<n) : den n=fun x => rho*wn' n x^2 := by ext; /-> x✝ : Space  ⊢ den n x✝ = rho * wn' n x✝ ^ 2 -/ simp [den,h.ne']
lemma nden (n) : Nice (den n) := by
  rcases n.eq_zero_or_pos with rfl|h; exact Nice.zero; rw [dene h]; /-> h : n > 0  ⊢ Nice fun x => rho * wn' n x ^ 2 -/ exact (w3s (dls h).1 (dls h).2.1).n.sq.smul _
lemma den0 (n x) : 0≤den n x := by have := rho0; unfold den; /-> this : 0 < rho  ⊢ 0 ≤ if n = 0 then 0 else rho * wn' n x ^ 2 -/ positivity
lemma den1 (n x) : den n x≤rho := by unfold den; split_ifs; /-> h✝ : n = 0  ⊢ 0 ≤ rho -/ exacts [rho0.le,mul_le_of_le_one_right rho0.le ((sq_le_one_iff_abs_le_one _).2 (w3b ..))]
lemma denI {n} (h:0<n) : ∫ x,den n x=(n:ℝ)^3 := by rw [dene h,integral_const_mul,wn',w3I (dls h).1 (dls h).2.1,rho]; /-> ⊢ 1 / 6.448 ^ 3 * (6.448 * ↑n) ^ 3 = ↑n ^ 3 -/ ring
lemma surf : ∃ C:ℝ,∀ n>0,rho/2*(∫ y,∑ k,fderiv ℝ (wn' n) y (ee k)^2)+DD (fun x => den n x-bg n x) (fun x => den n x-bg n x)/2≤C/√n*n^3 := by
  obtain ⟨C,hC⟩ := w3l
  --> C : ℝ;  hC : ∀ (L δ : ℝ) (x : Space) (k : Fin 3), 0 < δ → |(fderiv ℝ (w3 L δ) x) (ee k)| ≤ C / δ
  let v : ℝ := 8*6.448^2
  refine ⟨rho/2*3*C^2*v+(rho+2*√π^3*rho*v)/π*rho*v/2,fun n h => ?_⟩
  --> n : ℕ;  h : n > 0
  --> ⊢ … ≤ (rho / 2 * 3 * C ^ 2 * v + (rho + 2 * √π ^ 3 * rho * v) / π * rho * v / 2) / √↑n * ↑n ^ 3
  obtain ⟨d,l,-⟩ := dls h; have r0 := rho0
  --> d : 0 < (√↑n)⁻¹;  l : (√↑n)⁻¹ ≤ 6.448 * ↑n;  r0 : 0 < rho
  have a := shell d l (f:=fun y => ∑ k,fderiv ℝ (wn' n) y (ee k)^2) (C:=∑ k:Fin 3,(C/(√n)⁻¹)^2) (fun _ => by positivity) (fun x => sum_le_sum fun k _ => by grw [← sq_abs,wn',hC _ _ _ _ d]) (by
    --> ⊢ ∀ (x : Space), w3 (6.448 * ↑n) (√↑n)⁻¹ x = 1 ∨ w3 (6.448 * ↑n) (√↑n)⁻¹ x = 0 → ib 0 (6.448 * ↑n) x = w3 (6.448 * ↑n) (√↑n)⁻¹ x → ∑ k, (fderiv ℝ (wn' n) x) (ee k) ^ 2 = 0
    intro x h _; have : fderiv ℝ (wn' n) x=0 := by
      --> x : Space;  h : w3 (6.448 * ↑n) (√↑n)⁻¹ x = 1 ∨ w3 (6.448 * ↑n) (√↑n)⁻¹ x = 0
      --> a✝ : ib 0 (6.448 * ↑n) x = w3 (6.448 * ↑n) (√↑n)⁻¹ x
      rcases h with h|h
      --> h : w3 (6.448 * ↑n) (√↑n)⁻¹ x = 1
      · exact IsLocalMax.fderiv_eq_zero (.of_forall fun y => (abs_le.1 (w3b ..)).2.trans h.ge)
      --> h : w3 (6.448 * ↑n) (√↑n)⁻¹ x = 0
      · exact IsLocalMin.fderiv_eq_zero (.of_forall fun y => h.le.trans (w30 d l y))
    --> x : Space;  h : w3 (6.448 * ↑n) (√↑n)⁻¹ x = 1 ∨ w3 (6.448 * ↑n) (√↑n)⁻¹ x = 0
    --> a✝ : ib 0 (6.448 * ↑n) x = w3 (6.448 * ↑n) (√↑n)⁻¹ x
    simp [this])
  --> a : ∫ (x : Space), ∑ k, (fderiv ℝ (wn' n) x) (ee k) ^ 2 ≤ (∑ k, (C / (√↑n)⁻¹) ^ 2) * (8 * (6.448 * ↑n) ^ 2 * (√↑n)⁻¹)
  have B (x) : |den n x-bg n x|≤rho := abs_sub_le_of_nonneg_of_le (den0 ..) (den1 ..) (bg0 ..) (bg1 ..)
  have b := shell d l (fun _ => abs_nonneg _) B (by rintro x (k|k) e <;> simp [dene h,bg,e,wn',k])
  --> b : ∫ (x : Space), |den n x - bg n x| ≤ rho * (8 * (6.448 * ↑n) ^ 2 * (√↑n)⁻¹)
  have N := (nden n).sub (nbg n)
  --> N : Nice fun x => den n x - bg n x
  have c : DD (fun x => den n x-bg n x) (fun x => den n x-bg n x)≤_ := integral_mono (N.lmul (potb N)).int (N.abs.smul _).int fun x => (le_abs_self _).trans ((abs_mul ..).trans_le (mul_le_mul_of_nonneg_right (potle (Nat.cast_pos.2 h) N B x) (abs_nonneg _)))
  --> c : (DD (fun x => den n x - bg n x) fun x => den n x - bg n x) ≤ ∫ (x : Space), (↑n * rho + 2 * √π ^ 3 / √↑n * ∫ (x : Space), |den n x - bg n x|) / π * |den n x - bg n x|
  rw [integral_const_mul] at c; grw [a,c,b,b]
  --> c : … ≤ … * ∫ (a : Space), |den n a - bg n a|
  --> ⊢ rho / 2 * ((∑ k, (C / (√↑n)⁻¹) ^ 2) * (8 * (6.448 * ↑n) ^ 2 * (√↑n)⁻¹)) + (↑n * rho + 2 * √π ^ 3 / √↑n * (rho * (8 * (6.448 * ↑n) ^ 2 * (√↑n)⁻¹))) / π * (rho * (8 * (6.448 * ↑n) ^ 2 * (√↑n)⁻¹)) / 2 ≤ …
  have e := sq_sqrt n.cast_nonneg; rw [inv_pos] at d; generalize √(n:ℝ)=t at d e ⊢
  --> t : ℝ;  d : 0 < t;  e : t ^ 2 = ↑n
  --> ⊢ rho / 2 * ((∑ k, (C / t⁻¹) ^ 2) * (8 * (6.448 * ↑n) ^ 2 * t⁻¹)) + (↑n * rho + 2 * √π ^ 3 / t * (rho * (8 * (6.448 * ↑n) ^ 2 * t⁻¹))) / π * (rho * (8 * (6.448 * ↑n) ^ 2 * t⁻¹)) / 2 ≤ … / t * ↑n ^ 3
  rw [← e]; apply le_of_eq; simp [v]; /-> ⊢ rho / 2 * (3 * (C * t) ^ 2 * (8 * (6.448 * t ^ 2) ^ 2 * t⁻¹)) + (t ^ 2 * rho + 2 * √π ^ 3 / t * (rho * (8 * (6.448 * t ^ 2) ^ 2 * t⁻¹))) / π * (rho * (8 * (6.448 * t ^ 2) ^ 2 * t⁻¹)) / 2 = (rho / 2 * 3 * C ^ 2 * (8 * 6.448 ^ 2) + (rho + 2 * √π ^ 3 * rho * (8 * 6.448 ^ 2)) / π * rho * (8 * 6.448 ^ 2) / 2) / t * (t ^ 2) ^ 3 -/ field_simp
def kp := 2*π/6.448*RR
lemma upper : ¬Claim (-0.0454815) := by
  intro cl
  --> cl : Claim (-454815e-7)  ⊢ False
  have R0 := RR0; have r0 := rho0
  --> R0 : 0 < RR;  r0 : 0 < rho
  have k0 : 0<kp := by unfold kp; /-> ⊢ 0 < 2 * π / 6.448 * RR -/ positivity
  obtain ⟨S,H,T⟩ := sea; obtain ⟨C,hC⟩ := surf
  --> S : ℕ → Finset Z3;  H : ∀ᶠ (n : ℕ) in atTop, #(S n) = n ^ 3 / 4 ∧ ∀ m ∈ S n, 0 < m 0
  --> T : ∀ (f : Space → ℝ), Continuous f → (∀ (x : Space), f (-x) = f x) → Tendsto (fun n => (∑ m ∈ S n, f (qv n m)) / ↑n ^ 3) atTop (𝓝 ((∫ (x : Space) in Metric.ball 0 RR, f x) / 2))
  --> C : ℝ
  --> hC : ∀ n > 0, (rho / 2 * ∫ (y : Space), ∑ k, (fderiv ℝ (wn' n) y) (ee k) ^ 2) + (DD (fun x => den n x - bg n x) fun x => den n x - bg n x) / 2 ≤ C / √↑n * ↑n ^ 3
  let u (z:Space) := kp*cut ‖kp • z‖
  have nu : Nice u := by
    refine (Nice.comp (f:=fun z:Space => cut ‖z‖) (Bd.nice ⟨(Measurable.indicator (f:=fun r:ℝ => 1/r) (by fun_prop) measurableSet_Icc).comp measurable_norm,1000,by norm_num,fun x => ?_⟩ (.intro (isCompact_closedBall 0 1000) fun x h => Set.indicator_of_notMem (fun k => h (by simpa using k.2)) _)) (fun z:Space => kp • z) (by simp [k0.ne'])).smul kp
    --> x : Space  ⊢ |(fun z => cut ‖z‖) x| ≤ 1000
    rw [abs_of_nonneg (cut0 _),cut,Set.indicator]; split_ifs with h
    --> h : ‖x‖ ∈ Set.Icc 1e-3 1000  ⊢ 1 / ‖x‖ ≤ 1000
    · grw [← h.1]; /-> ⊢ 1 / 1e-3 ≤ 1000 -/ norm_num
    --> h : ‖x‖ ∉ Set.Icc 1e-3 1000  ⊢ 0 ≤ 1000
    · norm_num
  let g (n:ℕ) (z:Space) := (∑ m∈S n,cos (inner ℝ (qv n m) ((2*π/6.448) • z)))/n^3
  have X := tendsto_integral_filter_of_dominated_convergence (μ:=volume) (l:=atTop) (F:=fun (n:ℕ) z => u z*(2*g n z)^2*(ac (den n) z/n^3)) (fun z => |u z| *(2*1)^2*rho)
    (.of_forall fun n => ((nu.1.mul (by fun_prop)).mul ((nac (nden n)).1.div_const _)).aestronglyMeasurable) (by
      --> ⊢ ∀ᶠ (n : ℕ) in atTop, ∀ᵐ (a : Space), ‖u a * (2 * g n a) ^ 2 * (ac (den n) a / ↑n ^ 3)‖ ≤ |u a| * (2 * 1) ^ 2 * rho
      filter_upwards [H,eventually_gt_atTop 0] with n h p; refine .of_forall fun z => ?_
      --> n : ℕ;  h : #(S n) = n ^ 3 / 4 ∧ ∀ m ∈ S n, 0 < m 0;  p : 0 < n;  z : Space
      --> ⊢ ‖u z * (2 * g n z) ^ 2 * (ac (den n) z / ↑n ^ 3)‖ ≤ |u z| * (2 * 1) ^ 2 * rho
      simp only [norm_eq_abs,abs_mul,abs_pow,abs_two,g,abs_div,Nat.abs_cast]; gcongr <;> rw [div_le_iff₀ (by positivity)]
      --> ⊢ |∑ m ∈ S n, cos (inner ℝ (qv n m) ((2 * π / 6.448) • z))| ≤ 1 * ↑n ^ 3
      · refine (abs_sum_le_sum_abs ..).trans ((sum_le_sum fun _ _ => abs_cos_le_one _).trans ?_); simp [h.1]; /-> ⊢ ↑(n ^ 3 / 4) ≤ ↑n ^ 3 -/ exact_mod_cast Nat.div_le_self ..
      --> ⊢ |ac (den n) z| ≤ rho * ↑n ^ 3
      · exact denI p ▸ acle (nden n) (den0 n) (den1 n) z) ((nu.int.abs.mul_const _).mul_const _)
    (.of_forall fun z => ((((T (fun q => cos (inner ℝ q ((2*π/6.448) • z))) (by fun_prop) (by simp)).const_mul 2).pow 2).const_mul (u z)).mul (aclim nden den0 den1 (by
      --> z : Space
      --> ⊢ ∀ᶠ (n : ℕ) in atTop, ∫ (x : Space), den n x = ↑n ^ 3 ∧ ∀ x ∈ _root_.box 1 (6.448 * ↑n), den n x = rho
      filter_upwards [eventually_gt_atTop 0] with n h; refine ⟨denI h,fun x k => ?_⟩
      --> n : ℕ;  h : 0 < n;  x : Space;  k : x ∈ _root_.box 1 (6.448 * ↑n)
      simp only [dene h,wn']; rw [w3o (dls h).1]; simp; rw [mbox] at *; exact fun i => ⟨(dls h).2.2.trans (k i).1,(k i).2⟩) z))
  --> X : Tendsto (fun n => ∫ (a : Space), u a * (2 * g n a) ^ 2 * (ac (den n) a / ↑n ^ 3)) atTop (𝓝 (∫ (a : Space), u a * (2 * ((∫ (x : Space) in Metric.ball 0 RR, cos (inner ℝ x ((2 * π / 6.448) • a))) / 2)) ^ 2 * rho))
  have lim := (((tendsto_const_nhds (x:=C)).div_atTop (tendsto_sqrt_atTop.comp tendsto_natCast_atTop_atTop)).add ((T (‖·‖^2) (by fun_prop) (by simp)).const_mul (8*π^2/6.448^2))).sub X
  --> lim : Tendsto (fun x => C / ((fun x => √x) ∘ Nat.cast) x + 8 * π ^ 2 / 6.448 ^ 2 * ((∑ m ∈ S x, ‖qv x m‖ ^ 2) / ↑x ^ 3) - ∫ (a : Space), u a * (2 * g x a) ^ 2 * (ac (den x) a / ↑x ^ 3)) atTop (𝓝 (0 + 8 * π ^ 2 / 6.448 ^ 2 * ((∫ (x : Space) in Metric.ball 0 RR, ‖x‖ ^ 2) / 2) - ∫ (a : Space), u a * (2 * ((∫ (x : Space) in Metric.ball 0 RR, cos (inner ℝ x ((2 * π / 6.448) • a))) / 2)) ^ 2 * rho))
  have ev := lim.eventually_lt_const (u:= -0.0454815) (by
    --> ⊢ 0 + 8 * π ^ 2 / 6.448 ^ 2 * ((∫ (x : Space) in Metric.ball 0 RR, ‖x‖ ^ 2) / 2) - ∫ (a : Space), u a * (2 * ((∫ (x : Space) in Metric.ball 0 RR, cos (inner ℝ x ((2 * π / 6.448) • a))) / 2)) ^ 2 * rho < -454815e-7
    have e : ∫ z,u z*(2*((∫ q in Metric.ball 0 RR,cos (inner ℝ q ((2*π/6.448) • z)))/2))^2*rho=rho*(4*π*RR^3)^2/kp^2*∫ z:Space,cut ‖z‖*((sin ‖z‖-‖z‖*cos ‖z‖)/‖z‖^3)^2 := by
      symm; rw [scal k0,← mul_assoc,← integral_const_mul]; apply integral_congr_ae; filter_upwards [volume.ae_ne 0] with z h
      --> z : Space;  h : z ≠ 0
      --> ⊢ rho * (4 * π * RR ^ 3) ^ 2 / kp ^ 2 * kp ^ 3 * (cut ‖kp • z‖ * ((sin ‖kp • z‖ - ‖kp • z‖ * cos ‖kp • z‖) / ‖kp • z‖ ^ 3) ^ 2) = …
      have : ‖(2*π/6.448) • z‖=‖kp • z‖/RR := by rw [norm_smul_of_nonneg k0.le,norm_smul_of_nonneg (by positivity),kp]; /-> ⊢ 2 * π / 6.448 * ‖z‖ = 2 * π / 6.448 * RR * ‖z‖ / RR -/ field_simp
      rw [ballc R0 (smul_ne_zero (by positivity) h),this,mul_div_cancel₀ _ R0.ne']; simp only [u]; /-> ⊢ … = kp * cut ‖kp • z‖ * (2 * (4 * π * (sin ‖kp • z‖ - ‖kp • z‖ * cos ‖kp • z‖) / (‖kp • z‖ / RR) ^ 3 / 2)) ^ 2 * rho -/ field_simp
    rw [e,rad fun r => cut r*((sin r-r*cos r)/r^3)^2,ballp R0]; grw [← exI]
    --> ⊢ 0 + 8 * π ^ 2 / 6.448 ^ 2 * (4 * π * RR ^ (2 + 3) / (↑2 + 3) / 2) - rho * (4 * π * RR ^ 3) ^ 2 / kp ^ 2 * (4 * π * 0.2499994) < -454815e-7
    have k3 : kp^3=3*π^2*rho := by rw [kp,mul_pow,RR3,rho]; field_simp; /-> ⊢ 2 ^ 3 = 8 -/ norm_num
    have ku : kp≤0.4797875 := le_of_pow_le_pow_left₀ three_ne_zero (by norm_num) (by grw [k3,pi_lt_d20]; /-> ⊢ 3 * 3.14159265358979323847 ^ 2 * rho ≤ 0.4797875 ^ 3 -/ norm_num [rho])
    refine lt_of_eq_of_lt (b:=3/10*kp^2-9*π*rho*0.2499994/kp^2) (by rw [pow_add,RR3,kp]; field_simp; ring) ?_
    --> ⊢ 3 / 10 * kp ^ 2 - 9 * π * rho * 0.2499994 / kp ^ 2 < -454815e-7
    grw [ku,ku,← pi_gt_d20]; /-> ⊢ 3 / 10 * 0.4797875 ^ 2 - 9 * 3.14159265358979323846 * rho * 0.2499994 / 0.4797875 ^ 2 ≤ -454815e-7 -/ norm_num [rho])
  --> ev : ∀ᶠ (a : ℕ) in atTop, C / ((fun x => √x) ∘ Nat.cast) a + 8 * π ^ 2 / 6.448 ^ 2 * ((∑ m ∈ S a, ‖qv a m‖ ^ 2) / ↑a ^ 3) - ∫ (a_1 : Space), u a_1 * (2 * g a a_1) ^ 2 * (ac (den a) a_1 / ↑a ^ 3) < -454815e-7
  obtain ⟨k,hk⟩ := eventually_atTop.1 ((cl.and ev).and (H.and (eventually_gt_atTop 0)))
  --> k : ℕ
  --> hk : ∀ (b : ℕ), k ≤ b → ((∀ (ψ : (Fin (b ^ 3) → Space) → ℝ), IsState (b ^ 3) (b ^ 3 / 2) ψ → ↑b ^ 3 * -454815e-7 ≤ energy (coulomb b) ψ) ∧ C / ((fun x => √x) ∘ Nat.cast) b + 8 * π ^ 2 / 6.448 ^ 2 * ((∑ m ∈ S b, ‖qv b m‖ ^ 2) / ↑b ^ 3) - ∫ (a : Space), u a * (2 * g b a) ^ 2 * (ac (den b) a / ↑b ^ 3) < -454815e-7) ∧ (#(S b) = b ^ 3 / 4 ∧ ∀ m ∈ S b, 0 < m 0) ∧ 0 < b
  obtain ⟨⟨cl,ev⟩,h,p⟩ := hk (2*k) (by omega)
  --> cl : ∀ (ψ : (Fin ((2 * k) ^ 3) → Space) → ℝ), IsState ((2 * k) ^ 3) ((2 * k) ^ 3 / 2) ψ → ↑(2 * k) ^ 3 * -454815e-7 ≤ energy (coulomb (2 * k)) ψ
  --> ev : C / ((fun x => √x) ∘ Nat.cast) (2 * k) + 8 * π ^ 2 / 6.448 ^ 2 * ((∑ m ∈ S (2 * k), ‖qv (2 * k) m‖ ^ 2) / ↑(2 * k) ^ 3) - ∫ (a : Space), u a * (2 * g (2 * k) a) ^ 2 * (ac (den (2 * k)) a / ↑(2 * k) ^ 3) < -454815e-7
  --> h : #(S (2 * k)) = (2 * k) ^ 3 / 4 ∧ ∀ m ∈ S (2 * k), 0 < m 0;  p : 0 < 2 * k
  have c : (2*k)^3=4*(S (2*k)).card := by rw [h.1,mul_pow]; /-> ⊢ 2 ^ 3 * k ^ 3 = 4 * (2 ^ 3 * k ^ 3 / 4) -/ omega
  generalize 2*k=n at *
  --> n : ℕ
  --> cl : ∀ (ψ : (Fin (n ^ 3) → Space) → ℝ), IsState (n ^ 3) (n ^ 3 / 2) ψ → ↑n ^ 3 * -454815e-7 ≤ energy (coulomb n) ψ
  --> ev : C / ((fun x => √x) ∘ Nat.cast) n + 8 * π ^ 2 / 6.448 ^ 2 * ((∑ m ∈ S n, ‖qv n m‖ ^ 2) / ↑n ^ 3) - ∫ (a : Space), u a * (2 * g n a) ^ 2 * (ac (den n) a / ↑n ^ 3) < -454815e-7
  --> h : #(S n) = n ^ 3 / 4 ∧ ∀ m ∈ S n, 0 < m 0;  p : 0 < n;  c : n ^ 3 = 4 * #(S n)
  obtain ⟨ψ,st,E⟩ := trial (dls p).1 (dls p).2.1 (S n) h.2 _ c (by simp [rho]; ring) (nbg n) (dene p) nu (fun z => by
    --> z : Space  ⊢ u z ≤ 1 / ‖z‖
    simp only [u,cut,Set.indicator,norm_smul_of_nonneg k0.le]; split_ifs
    --> h✝ : kp * ‖z‖ ∈ Set.Icc 1e-3 1000  ⊢ kp * (1 / (kp * ‖z‖)) ≤ 1 / ‖z‖
    · apply le_of_eq; /-> ⊢ kp * (1 / (kp * ‖z‖)) = 1 / ‖z‖ -/ field_simp
    --> h✝ : kp * ‖z‖ ∉ Set.Icc 1e-3 1000  ⊢ kp * 0 ≤ 1 / ‖z‖
    · simp)
  --> ψ : (Fin (n ^ 3) → Space) → ℝ;  st : IsState (n ^ 3) (n ^ 3 / 2) ψ
  --> E : energy (VV (bg n)) ψ ≤ (rho / 2 * ∫ (y : Space), ∑ k, (fderiv ℝ (w3 (6.448 * ↑n) (√↑n)⁻¹) y) (ee k) ^ 2) + 8 * π ^ 2 * ∑ m ∈ S n, ‖kv (6.448 * ↑n) m‖ ^ 2 + (DD (fun x => den n x - bg n x) fun x => den n x - bg n x) / 2 - ∫ (z : Space), u z * (2 * ((∑ m ∈ S n, cos (2 * π * inner ℝ (kv (6.448 * ↑n) m) z)) / ↑(n ^ 3))) ^ 2 * ac (den n) z
  have cl := cl ψ st; rw [coul] at cl
  --> cl : ↑n ^ 3 * -454815e-7 ≤ energy (VV (bg n)) ψ
  have q (m) : kv (6.448*n) m=(1/6.448:ℝ) • qv n m := by ext; simp [kv,qv]; /-> i✝ : Fin 3  ⊢ ↑(m i✝) / (6.448 * ↑n) = 6.448⁻¹ * (↑(m i✝) / ↑n) -/ ring
  have q1 (m z) : 2*π*inner ℝ (kv (6.448*n) m) z=inner ℝ (qv n m) ((2*π/6.448) • z) := by simp [q,inner_smul_left,inner_smul_right]; /-> ⊢ 2 * π * (6.448⁻¹ * inner ℝ (qv n m) z) = 2 * π / 6.448 * inner ℝ (qv n m) z -/ ring
  simp only [q1] at E; simp only [q,norm_smul,mul_pow,← mul_sum,Nat.cast_pow,norm_eq_abs,sq_abs] at E
  --> E : energy (VV (bg n)) ψ ≤ … + 8 * π ^ 2 * ((1 / 6.448) ^ 2 * ∑ i ∈ S n, ‖qv n i‖ ^ 2) + … - ∫ (z : Space), u z * (2 ^ 2 * ((∑ x ∈ S n, cos (inner ℝ (qv n x) ((2 * π / 6.448) • z))) / ↑n ^ 3) ^ 2) * ac (den n) z
  simp only [← mul_div_assoc _ (ac _ _),integral_div,Function.comp,g,mul_pow] at ev
  --> ev : C / √↑n + … - (∫ (a : Space), u a * (2 ^ 2 * ((∑ m ∈ S n, cos (inner ℝ (qv n m) ((2 * π / 6.448) • a))) / ↑n ^ 3) ^ 2) * ac (den n) a) / ↑n ^ 3 < -454815e-7
  have z : (0:ℝ)<n^3 := by positivity
  have ev := mul_lt_mul_of_pos_right ev z
  --> ev : (… - …) * ↑n ^ 3 < -454815e-7 * ↑n ^ 3
  rw [sub_mul,add_mul,mul_assoc _ _ ((n:ℝ)^3),div_mul_cancel₀ _ z.ne',div_mul_cancel₀ _ z.ne'] at ev
  --> ev : C / √↑n * ↑n ^ 3 + 8 * π ^ 2 / 6.448 ^ 2 * ∑ m ∈ S n, ‖qv n m‖ ^ 2 - ∫ (a : Space), … < -454815e-7 * ↑n ^ 3
  have := hC n p; unfold wn' at this; apply lt_irrefl (0:ℝ); /-> this : (rho / 2 * ∫ (y : Space), ∑ k, (fderiv ℝ (w3 (6.448 * ↑n) (√↑n)⁻¹) y) (ee k) ^ 2) + (DD (fun x => den n x - bg n x) fun x => den n x - bg n x) / 2 ≤ C / √↑n * ↑n ^ 3  ⊢ 0 < 0 -/ linear_combination cl+E+this+ev
end
theorem main : Facts → Claim (-0.101448) ∧ ¬Claim (-0.0454815) :=
  fun F => ⟨lower F,upper⟩
```
